# The jellium model of sodium: bounds proved in Lean

## Problem

I want rigorous lower and upper bounds on the ground-state energy of the jellium model of sodium metal, in hartree per electron. There is one electron for each cube of side 6.448 bohr, so the Wigner–Seitz radius is 4 bohr. The electrons are nonrelativistic, have spin 1/2 and repel as 1/r, and a rigid, uniform positive background makes the system neutral. The energy includes the background's own. The n³ electrons move in all of space, and the background fills n × n × n cells, in the limit of large n.

## Result

The exact value is between -0.0795059 and -0.0723871. The bounds differ by 9% of the size of the lower one.

## The claim in Lean 4

```lean
import Mathlib

open MeasureTheory

abbrev Space := EuclideanSpace ℝ (Fin 3)

/-- `ψ` is a normalised state of `N` electrons, of which the first `up` have spin up. -/
def IsState (N up : ℕ) (ψ : (Fin N → Space) → ℝ) : Prop :=
  ContDiff ℝ (⊤ : ℕ∞) ψ ∧ HasCompactSupport ψ ∧
    (∀ i j : Fin N, i ≠ j → (i.val < up ↔ j.val < up) → ∀ x, ψ (x ∘ Equiv.swap i j) = -ψ x) ∧
    ∫ x, ψ x ^ 2 = 1

noncomputable def kinetic {N : ℕ} (ψ : (Fin N → Space) → ℝ) : ℝ :=
  1 / 2 * ∫ x, ∑ i, ∑ k, fderiv ℝ ψ x (Pi.single i (EuclideanSpace.single k 1)) ^ 2

/-- The mean energy of `ψ`, if particles at `x` have the potential energy `V x`. -/
noncomputable def energy {N : ℕ} (V ψ : (Fin N → Space) → ℝ) : ℝ :=
  kinetic ψ + ∫ x, V x * ψ x ^ 2

/-- The edges of a cell, which has one electron and a unit of uniform positive charge. -/
noncomputable def edge : Fin 3 → Space :=
  ![!₂[6.448, 0, 0], !₂[0, 6.448, 0], !₂[0, 0, 6.448]]

/-- The electric potential at `r` of the positive charge in `n` cells along each edge. -/
noncomputable def background (n : ℕ) (r : Space) : ℝ :=
  ∫ t in Set.Icc (0 : Fin 3 → ℝ) (fun _ => n), 1 / ‖r - ∑ k, t k • edge k‖

/-- The Coulomb energy of electrons at `x` and of that positive charge. -/
noncomputable def coulomb {N : ℕ} (n : ℕ) (x : Fin N → Space) : ℝ :=
  (∑ i, ∑ j ∈ Finset.Iio i, 1 / ‖x i - x j‖) - (∑ i, background n (x i)) +
    (∫ t in Set.Icc (0 : Fin 3 → ℝ) (fun _ => n), background n (∑ k, t k • edge k)) / 2

/-- At every large enough size, every state's energy per electron is at least `bound`. -/
def Claim (bound : ℝ) : Prop :=
  ∀ᶠ n : ℕ in Filter.atTop, ∀ ψ, IsState (n ^ 3) (n ^ 3 / 2) ψ →
    n ^ 3 * bound ≤ energy (coulomb n) ψ
```

## Numerical facts

The proof assumes some finite numerical facts, as the proposition `Facts`, with their definitions in the namespace `Numerics`. They were checked in ball arithmetic by a generated program, which isn't shown.

## Proof

Comments that start with `-->` or `/->` are Lean's own output: what is new in the first goal and its hypotheses before the next tactic, apart from very long entries. In them, … is a subterm that hasn't changed since that goal or hypothesis was last shown.

```lean
-- Left out here: 2548 repetitive declarations (instAddLeftMonoReal_proof, instAddRightMonoReal_proof, instAddLeftStrictMonoReal_proof, …, coupling_conjugateBy).
section Jellium.Upper.Sharp.Energy
open MeasureTheory Real Jellium.Math Jellium.Kick Jellium.Growth Jellium.Dipoles
open scoped Shortcuts
namespace Jellium.Sharp
variable {Γ Γ' : Dipole → Dipole → ℂ} {ρ' : Charge} {J : ℕ → Space → ℝ}
namespace Move
variable (W : Move) (h : IsCorrelation Γ)
include h

theorem pairEnergy_sub (h' : IsCorrelation Γ') (d d' : ℝ) :
    W.pairEnergy (fun A B => Γ A B - Γ' A B) d d' = W.pairEnergy Γ d d' - W.pairEnergy Γ' d d' :=
  congrArg Complex.re
    (coupling_sub (W.bdd_ofLength d) (W.bdd_ofLength d') (h.shells d d') (h'.shells d d'))

theorem hasLengths_pointEnergy : HasLengths (W.pointEnergy Γ) :=
  (W.coupling_conjugateBy h (.const 1) 0).1

variable (hs : IsSymmetric Γ)
include hs

theorem pairEnergy_comm (d d' : ℝ) : W.pairEnergy Γ d d' = W.pairEnergy Γ d' d := by
  rw [pairEnergy, h.coupling_comm, ← funext₂ hs.comm, pairEnergy]

theorem hasLengths_pairEnergy (d : ℝ) : HasLengths (W.pairEnergy Γ d) :=
  funext (W.pairEnergy_comm h hs · d) ▸ (W.coupling_conjugateBy h (W.bdd_ofLength d) d).1

/-- Moving one electron after the other gives a double integral over the lengths. -/
theorem integral_smear_eq :
    HasLengths (fun d => overLengths (W.pairEnergy Γ d)) ∧
    (∫ r, Kick.smear W.isSymbol.weight W.isSymbol.weight Γ r / ‖r‖).re =
      (∫ r, Γ (r, r) 0 / ‖r‖).re + W.movedEnergy Γ := …  -- left out, as it's much like another proof

end Move

/-- Points give no kick, so they have the exchange energy of the free sea. -/
theorem integral_correlation_points : ∫ r, correlation J (r, r) 0 / ‖r‖ = (-9 * π : ℝ) := …  -- left out, as it's proved elsewhere

-- Left out here: 18 repetitive declarations (kickedPotential_eq, kickedPotential_eq_movedEnergy, HasFraction, …, isPSD_spectrum).
end Jellium.Sharp
end Jellium.Upper.Sharp.Energy
section Jellium.Upper.Sharp.LongRange
open MeasureTheory Finset Numerics Jellium.Math Jellium.Kick Jellium.Dipoles
open scoped Shortcuts ComplexConjugate ComplexOrder Nat
namespace Jellium.Sharp
variable {X : Type} {Γ Γ' : Dipole → Dipole → ℂ} {J : ℕ → Space → ℝ}
variable (h : IsCorrelation Γ) (pos : IsPSD fun A B => Γ A.swap B)
include h pos

/-- **A covariance of charges has a positive Coulomb energy.** -/
theorem Move.sum_pairEnergy_nonneg (W : Move) {ι : Type} [Fintype ι] (c d : ι → ℝ) :
    0 ≤ ∑ a, ∑ b, c a * c b * W.pairEnergy Γ (d a) (d b) := by
  -- We reverse the first axis, and integrate over the wave vector last.
  let ρ (a) : Charge := fun n => W.ofLength (d a) (-n)
  have bdd (a) : (ρ a).Bdd := (W.bdd_ofLength _).comp fun p : Space × Space => (-p.1, p.2)
  let K (q a b) (n m : Dir) :=
    ρ a n q * W.ofLength (d b) m (-q) * hat (onShells Γ (-d a) (d b) (n, m)) q
  have spectral (a b) : Integrable (fun q => coulombHat q * ∫ p, K q a b p.1 p.2 ∂𝕊²) ∧
      coupling (W.ofLength (d a)) (W.ofLength (d b)) (onShells Γ (d a) (d b)) =
        (((2 * Real.pi) ^ 3)⁻¹ : ℝ) * ∫ q, coulombHat q * ∫ p, K q a b p.1 p.2 ∂𝕊² := by
    have hi := integrable_coupling (bdd a) (W.bdd_ofLength (d b)) (h.shells (-d a) (d b))
    --> hi : Integrable (fun p => ↑(coulombHat p.2) * (ρ a (↑p.1.1) p.2 * W.ofLength (d b) (↑p.1.2) (-p.2)) * hat (onShells Γ (-d a) (d b) (↑p.1.1, ↑p.1.2)) p.2) ((𝕊.prod 𝕊).prod volume)
    rw [← neg_neg (d a), h.coupling_neg (W.bdd_ofLength _) (W.bdd_ofLength _), neg_neg,
      coupling_eq (bdd a) (W.bdd_ofLength _) (h.shells _ _), integral_prod_symm _ hi]
    --> ⊢ … ∧ ↑((2 * Real.pi) ^ 3)⁻¹ * ∫ (y : Space), ∫ (x : Dir × Dir), ↑(coulombHat (x, y).2) * (ρ a ↑(x, y).1.1 (x, y).2 * W.ofLength (d b) (↑(x, y).1.2) (-(x, y).2)) * hat (onShells Γ (-d a) (d b) (↑(x, y).1.1, ↑(x, y).1.2)) (x, y).2 ∂𝕊.prod 𝕊 = …
    simpa only [K, mul_assoc, integral_const_mul, and_true] using hi.integral_prod_right
  -- At each wave vector, the mean over the axes is a covariance of the shells.
  have covariance (q) : IsCovariance (K q) := by
    refine ⟨(((isPSD_spectrum h pos q).comp fun x : ι × Dir => centred (d x.1 • x.2)).scale
        fun x => ρ x.1 x.2 q).congr fun x y => ?_,
      fun a b => (((bdd a).pair (W.bdd_ofLength _)).mul (h.shells _ _).dirs.isBdd_hat).comp (·, q)⟩
    --> x y : ι × Dir
    --> ⊢ ρ x.1 (↑x.2) q * (starRingEnd ℂ) (ρ y.1 (↑y.2) q) * bloch (fun x => Γ x (centred (d y.1 • ↑y.2))) q (Prod.swap (centred (d x.1 • ↑x.2))) = K q x.1 y.1 x.2 y.2
    unfold K onShells
    --> ⊢ … = ρ x.1 (↑x.2) q * W.ofLength (d y.1) (↑y.2) (-q) * hat (fun r => Γ ((r, r) + centred (-d x.1 • (↑x.2, ↑y.2).1)) (centred (d y.1 • (↑x.2, ↑y.2).2))) q
    simp [ρ, ofLength, W.conj_charge, ← W.charge_map (.neg ℝ) _ (-q), bloch, centred]
  have mean (q) : IsPSD fun a b => ∫ p, K q a b p.1 p.2 ∂𝕊² := by
    simpa using (covariance q).integral (integrable_const (μ := 𝕊) 1)
  have shells := (IsPSD.integral (fun q => (mean q).const_mul (coulombHat_nonneg q))
    (spectral · · |>.1)).const_mul (a := ((2 * Real.pi) ^ 3)⁻¹) (by positivity)
  --> shells : IsPSD fun x y => ↑((2 * Real.pi) ^ 3)⁻¹ * ∫ (s : Space), ↑(coulombHat s) * ∫ (p : Dir × Dir), K s x y p.1 p.2 ∂𝕊.prod 𝕊
  simpa [pairEnergy] using ((shells.congr (spectral · · |>.2.symm)).nonneg (c ·) id).1

omit h pos in
/-- **The energy is at most that of one boson, plus that of the remainder.** -/
theorem Move.shellEnergy_correlation_le (W : Move) (hJ : ∀ s, IsPhase (J s)) :
    W.shellEnergy (correlation J) ≤ W.shellEnergy (oneBoson J) + W.shellEnergy (remainder J) := by
  have one := isCorrelation_oneBoson hJ
  --> one : IsCorrelation (oneBoson J)
  have long := isCorrelation_longRange hJ
  --> long : IsCorrelation (longRange J)
  have symmetric := (isSymmetric_oneBoson hJ).sub (isSymmetric_longRange hJ)
  -- Replacing the long range by one boson adds a covariance, whose energy is nonnegative.
  --> symmetric : IsSymmetric fun A B => oneBoson J A B - longRange J A B
  have covariance : IsPSD fun A B : Dipole => oneBoson J A.swap B - longRange J A.swap B :=
    ((isPSD_oneBoson_sub hJ).comp Prod.swap).congr fun _ _ => symmetric.comm _ _
  have excess := W.sum_pairEnergy_nonneg (one.sub long) covariance
    (ι := Fin shell_count) (shell_volume ·) (shell_length ·)
  --> excess : 0 ≤ ∑ a, ∑ b, shell_volume ↑a * shell_volume ↑b * W.pairEnergy (fun A B => oneBoson J A B - longRange J A B) (shell_length ↑a) (shell_length ↑b)
  unfold remainder
  --> ⊢ W.shellEnergy (correlation J) ≤ W.shellEnergy (oneBoson J) + W.shellEnergy fun A B => correlation J A B - longRange J A B
  simp only [shellEnergy, overShells, W.pairEnergy_sub, one, long, isCorrelation_correlation hJ,
    sum_range, mul_sum, mul_assoc, mul_sub, sum_sub_distrib] at excess ⊢
  --> excess : 0 ≤ ∑ x, ∑ x_1, shell_volume ↑x * (shell_volume ↑x_1 * W.pairEnergy (oneBoson J) (shell_length ↑x) (shell_length ↑x_1)) - ∑ x, ∑ x_1, shell_volume ↑x * (shell_volume ↑x_1 * W.pairEnergy (longRange J) (shell_length ↑x) (shell_length ↑x_1))
  --> ⊢ (long)
  linarith

-- Left out here: 113 repetitive declarations (csinc, csinc_eq, csinc_zero, …, norm_holeProfile_le_tail).
end Jellium.Sharp
end Jellium.Upper.Sharp.LongRange
section Jellium.Upper.Sharp.Strip.Charts
open Real Finset Numerics Jellium.Math Jellium.Growth
open scoped Shortcuts
noncomputable section
namespace Jellium.Sharp

/-- The assertions of `Lenses.py`. -/
structure ChartChecks : Prop where
  patches : 0 < strip_patches ∧
    ∀ n < strip_patches, 0 < strip_inner n ∧
      strip_inner n < strip_outer n ∧ ∀ j < strip_samples n, 0 < |strip_node n j 1|
  lenses : ∀ lens < strip_lenses, 0 < strip_lens_step lens
  holds : ∀ n < strip_charts, strip_chart_holds n = 1
  tails : ∀ n < strip_charts, strip_sphere strip_spheres < strip_edge - strip_chart_height n ∧
    (∀ k < phase_size (strip_chart_function n - 1),
      2 ≤ strip_series_rate 1 (phase_first (strip_chart_function n - 1) + k) * strip_edge ^ 2) ∧
    ∀ kind < 4,
      strip_tail (strip_chart_function n) (strip_chart_height n) ≤ strip_top n kind strip_last

-- Left out here: 319 repetitive declarations (charted, extent, InSquare, …, sum).
end Jellium.Sharp
end
end Jellium.Upper.Sharp.Strip.Charts
section Jellium.Upper.Sharp.Globe
open Finset Real Jellium.Math Jellium.Kick Jellium.Dipoles
open scoped ComplexConjugate
noncomputable section
namespace Jellium.Sharp
variable (W : Move) (Γ : Dipole → Dipole → ℂ)

/-- The soft energy of two dipoles times their correlation. Their axes are `n` and `± n'`, and the
middle of the first is at the height `r` above that of the second. -/
def middleTerm (σ d d' r : ℝ) (n n' : Space) : ℝ :=
  let term (m : Space) :=
    W.softEnergy σ (d • n) (d' • m) (r • Dir.up) * onShells Γ d d' (n, m) (r • Dir.up)
  (term n' + term (-n')).re

-- Left out here: 16 repetitive declarations (endTerm, IsIsotropic, isotropic, …, integrable_softProduct).
end Jellium.Sharp
end
end Jellium.Upper.Sharp.Globe
section Jellium.Upper.Sharp.Charge.Ewald
open MeasureTheory Real Jellium.Math Jellium.Kick Jellium.Dipoles
open scoped Shortcuts ComplexConjugate
namespace Jellium.Sharp
variable {Γ : Dipole → Dipole → ℂ} {f : Space × Space → Space → ℂ} {ρ' : Charge} {χ : Space → ℂ}
  {σ : ℝ}
namespace Move
variable (W : Move) (d d' : ℝ)

theorem isBdd_softEnergy (hσ : 0 < σ) :
    IsBdd fun p : (Space × Space) × Space => W.softEnergy σ (d • p.1.1) (d' • p.1.2) p.2 :=
  have ⟨_, hi, h⟩ := W.exists_softProduct_le hσ
  .mul (.const _) ⟨by fun_prop, _, fun _ =>
    (norm_hat_le _ _).trans (integral_mono (W.integrable_softProduct hσ _ _).norm hi (h _ _))⟩

theorem softEnergy_map (σ : ℝ) (U : Space ≃ₗᵢ[ℝ] Space) (x x' r : Space) :
    W.softEnergy σ (U x) (U x') (U r) = W.softEnergy σ x x' r := …  -- left out, as it's much like another proof

/-- Reversing both dipoles conjugates their energy. -/
theorem softEnergy_neg (σ : ℝ) (x x' r : Space) :
    W.softEnergy σ (-x) (-x') r = conj (W.softEnergy σ x x' r) := by
  rw [← W.softEnergy_map σ (.neg ℝ)]
  --> ⊢ W.softEnergy σ ((LinearIsometryEquiv.neg ℝ) (-x)) ((LinearIsometryEquiv.neg ℝ) (-x')) ((LinearIsometryEquiv.neg ℝ) r) = …
  simp only [softEnergy, kernelOf, softProduct, map_mul, map_sub, map_one, conj_hat, conj_charge,
    conj_tips, Complex.conj_ofReal, LinearIsometryEquiv.coe_neg, neg_neg]

/-- The soft energy times the correlation, about the middles. -/
theorem integral_softEnergy (hσ : 0 < σ) (h : IsCorrelation Γ) (hs : IsSymmetric Γ) :
    letI F (r) := (∫ n, ∫ n', middleTerm W Γ σ d d' r n n' ∂𝕊 ∂𝕊) / 2
    HasLengths F ∧
    (∫ p, (∫ r, W.softEnergy σ (d • p.1) (d' • p.2) r * onShells Γ d d' (p.1, p.2) r) ∂𝕊²).re =
      overLengths F := by
  let f (p : Space × Space) (r) := W.softEnergy σ (d • p.1) (d' • p.2) r * onShells Γ d d' p r
  have hf : IsFamily f := isFamily_mul (h.shells d d') (W.isBdd_softEnergy d d' hσ)
  have iso : IsIsotropic f := fun U n n' r => by
    --> U : Space ≃ₗᵢ[ℝ] Space;  n n' r : Space  ⊢ f (U n, U n') (U r) = f (n, n') r
    simp only [f, ← U.map_smul, softEnergy_map, hs.isotropic d d' U]
  have key {F} := iso.integral_eq hf (k := fun _ => 1) (F := F) measurable_const
    fun h _ => h.const_mul _
  --> key : ∀ {F : ℝ → ℝ}, (∀ (r : ℝ), 1 * (∫ (n : Dir), ∫ (n' : Dir), f (↑n, ↑n') (r • ↑Dir.up) ∂𝕊 ∂𝕊).re = F r) → HasLengths F ∧ (∫ (p : Dir × Dir), ∫ (r : Space), ↑1 * f (↑p.1, ↑p.2) r ∂𝕊.prod 𝕊).re = overLengths F
  simp only [Complex.ofReal_one, one_mul] at key
  --> key : ∀ {F : ℝ → ℝ}, (∀ (r : ℝ), … = F r) → HasLengths F ∧ (∫ (p : Dir × Dir), ∫ (r : Space), f (↑p.1, ↑p.2) r ∂𝕊.prod 𝕊).re = overLengths F
  refine key fun r => ?_
  --> r : ℝ  ⊢ (∫ (n : Dir), ∫ (n' : Dir), f (↑n, ↑n') (r • ↑Dir.up) ∂𝕊 ∂𝕊).re = …
  have h₁ := hf.isBdd.comp fun p : Dir × Dir => ((p.1.1, p.2.1), r • Dir.up.1)
  --> h₁ : IsBdd fun y => f ((↑y.1, ↑y.2), r • ↑Dir.up).1 ((↑y.1, ↑y.2), r • ↑Dir.up).2
  have h₂ := hf.isBdd.comp fun p : Dir × Dir => ((p.1.1, -p.2.1), r • Dir.up.1)
  -- Both signs of the second dipole give the same mean.
  --> h₂ : IsBdd fun y => f ((↑y.1, -↑y.2), r • ↑Dir.up).1 ((↑y.1, -↑y.2), r • ↑Dir.up).2
  have signs (n : Dir) : ∫ n', f (n, n') (r • Dir.up) + f (n, -n') (r • Dir.up) ∂𝕊 =
      2 * ∫ n', f (n, n') (r • Dir.up) ∂𝕊 := by
    rw [integral_add (integrable_of_isBdd (h₁.comp (Prod.mk n)))
      (integrable_of_isBdd (h₂.comp (Prod.mk n))), two_mul]
    --> ⊢ ∫ (a : Dir), f ((↑(n, a).1, ↑(n, a).2), r • ↑Dir.up).1 ((↑(n, a).1, ↑(n, a).2), r • ↑Dir.up).2 ∂𝕊 + ∫ (a : Dir), f ((↑(n, a).1, -↑(n, a).2), r • ↑Dir.up).1 ((↑(n, a).1, -↑(n, a).2), r • ↑Dir.up).2 ∂𝕊 = … + ∫ (n' : Dir), f (↑n, ↑n') (r • ↑Dir.up) ∂𝕊
    exact congrArg _ (integral_dir_comp (.neg ℝ) fun n' => f (n, n') _)
  refine .trans ?_ (congrArg (· / 2) (re_mean_dirs (h₁.add h₂)))
  --> ⊢ … = (∫ (n : Dir), ∫ (n' : Dir), (fun m => W.softEnergy σ (d • ↑n) (d' • m) (r • ↑Dir.up) * onShells Γ d d' (↑n, m) (r • ↑Dir.up)) ↑n' + (fun m => W.softEnergy σ (d • ↑n) (d' • m) (r • ↑Dir.up) * onShells Γ d d' (↑n, m) (r • ↑Dir.up)) (-↑n') ∂𝕊 ∂𝕊).re / 2
  change _ = (∫ n : Dir, ∫ n' : Dir, f (n, n') _ + f (n, -n') _ ∂𝕊 ∂𝕊).re / 2
  --> ⊢ … = (∫ (n : Dir), ∫ (n' : Dir), f (↑n, ↑n') (r • ↑Dir.up) + f (↑n, -↑n') (r • ↑Dir.up) ∂𝕊 ∂𝕊).re / 2
  simp [signs, integral_const_mul]

-- Left out here: 185 repetitive declarations (bdd_tips, atTips, coupling_tips, …, instIsCompactMeasureProdProd).
end Move
end Jellium.Sharp
end Jellium.Upper.Sharp.Charge.Ewald
section Jellium.Upper.Sharp.Quadrature.Means
open MeasureTheory Finset Real Jellium.Math
open Complex (I)
open scoped Shortcuts
noncomputable section
namespace Jellium.Sharp.Grid
section Compact
variable {X Y Z E : Type} [MetricSpace X] [MeasurableSpace X] [MetricSpace Y] [MeasurableSpace Y]
  [MetricSpace Z] [LocallyCompactSpace Z] [NormedAddCommGroup E] {μ : Measure X} {μ' : Measure Y}
variable [h : IsCompactMeasure μ] [h' : IsCompactMeasure μ']
variable [OpensMeasurableSpace X] [OpensMeasurableSpace Y]

/-- A continuous function is integrable for a finite measure on a compact set. -/
theorem hasMean {f : X → E} (hf : Continuous f := by fun_prop) : Integrable f μ :=
  h.carrier.elim fun _ hK =>
    Measure.restrict_eq_self_of_ae_mem hK.2 ▸ hf.continuousOn.integrableOn_compact hK.1

variable [SecondCountableTopology X] [NormedSpace ℝ E]

@[fun_prop]
theorem continuous_mean {f : Z → X → E} (hf : Continuous fun p : Z × X => f p.1 p.2) :
    Continuous fun z => ∫ x, f z x ∂μ :=
  h.carrier.elim fun _ hK =>
    Measure.restrict_eq_self_of_ae_mem hK.2 ▸ continuous_parametric_integral_of_continuous hf hK.1

-- Left out here: 11 repetitive declarations (mean_comm, differentiable_mean, mean_le_const, …, instIsCompactMeasureRealTurnMeasure).
end Compact
variable {E : Type} [NormedAddCommGroup E] [NormedSpace ℝ E] {η a b : ℝ} {K : ℕ} {P : ℕ → ℝ}
  {g : ℝ → ℝ}
instance : IsCompactMeasure 𝕊 := ⟨_, isCompact_univ, .of_forall fun _ => trivial⟩
instance : IsCompactMeasure heightMeasure := ⟨_, isCompact_Icc, ae_height⟩

instance : IsCompactMeasure (volume.restrict (Set.Ioc a b)) :=
  ⟨_, isCompact_Icc, (ae_restrict_mem measurableSet_Ioc).mono fun _ h => ⟨h.1.le, h.2⟩⟩

-- Left out here: 244 repetitive declarations (instIsCompactMeasureComplexEdgeMeasure, mean_edge, mean_edge_conj, …, integral_sq_combed).
end Jellium.Sharp.Grid
end
end Jellium.Upper.Sharp.Quadrature.Means
section Jellium.Upper.Sharp.Thinning.Spectrum
open MeasureTheory Real Finset Numerics Jellium.Math Jellium.Kick Jellium.Dipoles
open scoped Shortcuts
noncomputable section
namespace Jellium.Sharp.Thin
variable {F G : ℝ → ℝ} {M M' a k : ℝ} {N N' : ℕ → ℝ} {σ : Charge} {f g : Space → ℂ}
namespace ThinChecks
variable (H : ThinChecks)
include H
section
variable (hσ : IsCharge thin_tube (move_charge_size 0) σ)
include hσ

/-- Bounds on a comb at the nodes make its squared norm a spectrum. In the strip we need no
cancellation, since the midpoint rule converges so fast. -/
theorem isSpectrum_combSq
    (h : ∀ j, NormLe (route.prod 𝕊) (combed σ (thin_number j • Dir.up)) (N (min j move_count))) :
    IsSpectrum (combSq σ) (thin_own_size ^ 2) N := by
  have := hσ.continuous.measurable
  --> this : Measurable fun p => σ p.1 p.2
  refine ⟨H.strip_mean_sq
      (fun p => .sum _ H.tube_pos fun m _ => ((hσ.tube _).ray .up).const_mul le_rfl)
      (by unfold combed; fun_prop) ?_,
    fun k => (H.integral_sq_combed hσ (by simp [Dir.norm_smul])).2,
    fun _ => integral_nonneg fun _ => sq_nonneg _, (h · |>.integral_le)⟩
  --> ⊢ NormLe (route.prod 𝕊) (fun x => ↑(∑ i ∈ poles, ‖tooth i x.1‖ * move_charge_size 0)) thin_own_size
  push_cast
  --> ⊢ NormLe (route.prod 𝕊) (fun x => ∑ x_1 ∈ poles, ↑‖tooth x_1 x.1‖ * ↑(move_charge_size 0)) thin_own_size
  exact H.normLe_teeth (u := (‖·‖)) (f := fun _ _ => move_charge_size 0) (by fun_prop) (by simp)
    fun _ _ => .of_bound (by fun_prop) (.of_forall fun _ =>
      (Complex.norm_of_nonneg ((norm_nonneg _).trans ((hσ.tube 0).norm_le 0))).le)

end

variable (h : IsSpectrum (combSq σ) (M ^ 2) N) (h' : Sampled g M' N')
include h h'

/-- **The norm of the energy**, if either charge is neutral. -/
theorem hasNorm (zero : (∀ x, σ x 0 = 0) ∨ g 0 = 0) :
    HasNorm σ g √(8 * spectralSum ((M * M') ^ 2) fun j => N j * N' j) := …  -- left out, as it's much like another proof

/-- If both charges are neutral, then their energy has a bounded transform. So after smearing over a
ball of radius `a`, its squared norm falls like `1 / a³`. -/
theorem hasNorm_ball (zero : ∀ x, σ x 0 = 0) (zero' : g 0 = 0) (ha : 0 < a) :
    HasNorm σ (fun q => ballWave (a * ‖q‖) * g q) (√(3 * π / (move_step * a ^ 3)) *
      √(8 * spectralSum ((M * (2 / thin_tube) * M') ^ 2) fun j => N j / thin_number j * N' j)) := …  -- left out, as it's much like another proof

end ThinChecks

end Jellium.Sharp.Thin

end

end Jellium.Upper.Sharp.Thinning.Spectrum

section Jellium.Upper.Sharp.Thinning.Tables

/-!
# The checker's norms of the energies

The file `Spectrum` needs bounds on our comb and on the other charge, at the nodes of a midpoint
rule for the wave number. They come from the partial waves of the charges, at the lengths of both
rules. To save memory, the checker keeps these tables inside `thin_total`, so we name them again
here.

The index `i` is a length, `j` a wave number, `l` a degree and `m` a filter. A factor `t` multiplies
the tips: it is 0 for the cloud, 1 for the whole charge, and a Gaussian for the blurred one.

## Main statements

* `ThinChecks.isSpectrum_own`: the norm of our comb at each node.
* `ThinChecks.hasNorm_filtered`: the norm of its energy with the other dipole, after a filter.
-/

open MeasureTheory Real Finset Numerics Jellium.Math Jellium.Kick Jellium.Dipoles
open scoped Shortcuts

noncomputable section

namespace Jellium.Sharp.Thin

/-- Partial wave `l` of the cloud and `t` times the tips, for wave number `j` and length `i`. -/
def wave (t : ℝ) (j l i : ℕ) : ℝ :=
  (if thin_degrees j ≤ l then 0 else cloudWave (thin_length i) j l) +
    t * if thin_degrees j ≤ l then 0 else
      2 * sharp_quarter l (thin_tip i 0) (thin_tip i 1) *
        sharp_wave l (thin_length i * thin_number j / 2)

/-- What the partial waves `wave` miss, in the root mean square over the axis. At the last wave
number we keep none, so there it bounds the whole charge. -/
def waveError (t : ℝ) (j i : ℕ) : ℝ :=
  if j = move_count then move_cloud_beyond (thin_number j) + t * thin_tips i else
    move_cloud_error j + √(∑ l ∈ range move_degrees,
        if l < thin_degrees j then 0 else cloudWave (thin_length i) j l ^ 2) +
      t * (2 * thin_tip_norm i *
        (sharp_wave_tail (thin_degrees j) (thin_length i * thin_number j / 2) +
          thin_degrees j * 1e-16) + 2 * thin_tip_error i)

/-- A bound on the norm of the comb of the cloud and `t` times the tips, over the route and the
axis, at wave number `j`. -/
def own (t j : ℕ) : ℝ :=
  √(∑ l ∈ range (thin_degrees j), ∑ i ∈ range thin_count,
      wave t j l i * ∑ n ∈ range thin_count, thin_folded (l % 2) i n * wave t j l n) +
    ∑ i ∈ range thin_count, thin_gain i * waveError t j i

-- Left out here: 15 repetitive declarations (blurred, other, smear, …, nearSeries_wave).
variable {i m : ℕ} {M : ℝ} {σ : Charge}
namespace ThinChecks
variable (H : ThinChecks)
include H

/-- **The spectrum of our comb.** Its partial waves are orthogonal, while their errors add up. -/
theorem isSpectrum_own (t : ℕ) (hσ : IsCharge thin_tube (move_charge_size 0) σ)
    (e : ∀ x q, σ x q = dataMove.cloud x q + t * dataMove.tips x q) :
    IsSpectrum (combSq σ) (thin_own_size ^ 2) (own t) := H.isSpectrum_combSq hσ fun j => by
  --> ⊢ NormLe (route.prod 𝕊) (combed σ (thin_number j • ↑Dir.up)) (own t (min j move_count))
  have near (i hi) := H.nearSeries_wave (i := i) hi j (fun _ => t) (by simp)
  --> near : ∀ i < thin_count, NearSeries (fun c => dataMove.cloudAt (thin_length i) (thin_number j) c + ↑↑t * dataMove.tipsAt (thin_length i) (thin_number j) c) (thin_degrees (min j move_count)) (fun x => ↑(wave (↑t) (min j move_count) x i)) (waveError (↑t) (min j move_count) i)
  generalize min j move_count = J at *
  -- Degree `l` has the parity `(-1) ^ l` in the length, so its comb has a known norm.
  --> J : ℕ
  --> near : ∀ i < thin_count, NearSeries … (thin_degrees J) (fun x => ↑(wave (↑t) J x i)) (waveError (↑t) J i)
  --> ⊢ NormLe (route.prod 𝕊) (combed σ (thin_number j • ↑Dir.up)) (own t J)
  let a (l) (m : ℕ × ℕ) : ℂ := (((-1) ^ l) ^ m.2 : ℝ) * wave t J l m.1
  have each (l) (_ : l ∈ range (thin_degrees J)) :=
    H.hasGram_route.integral_sq_comb (σ := (-1) ^ l) (by simp [← mul_pow]) (wave t J l ·)
  -- Parseval's identity over the axis adds up the squares of these norms.
  have series := normLe_of_slices
    (F := fun p : ℂ × Dir =>
      zonalSum (thin_degrees J) (fun l => comb (a l) p.1) (inner ℝ Dir.up.1 p.2))
    (normLe_sqrt (integrable_finsetSum _ (each · · |>.1)) (fun _ => by positivity)
      ((integral_finsetSum _ (each · · |>.1)).trans (sum_congr rfl (each · · |>.2))).le)
    (fun z => ((normLe_zonalSum _ fun l => comb (a l) z).comp Dir.up.measurePreserving_inner).mono
      (Complex.re_le_norm (√_ : ℝ)))
    (Measurable.aestronglyMeasurable (by unfold zonalSum; /-> ⊢ Measurable fun p => ∑ l ∈ range (thin_degrees J), (fun l => comb (a l) p.1) l * ↑(zonal l (inner ℝ ↑Dir.up ↑p.2)) -/ fun_prop))
  refine ((series.mono (le_of_eq ?_)).add (H.normLe_teeth
    (f := fun m n => σ (pole m • n) (thin_number j • Dir.up) -
      zonalSum (thin_degrees J) (a · m) (inner ℝ Dir.up.1 n))
    measurable_id (fun _ => rfl) fun ⟨i, s⟩ hm => ?_)).congr fun p => ?_
  · simp only [sum_folded]
    simp only [thin_form, thin_gram, ← sum_add_distrib, mul_sum, sum_mul,
      ← neg_one_pow_eq_pow_mod_two]
    congr! 5; simp; /-> a✝³ : x✝³ ∈ range (thin_degrees J);  a✝² : x✝² ∈ range thin_count;  a✝¹ : x✝¹ ∈ range thin_count;  a✝ : x✝ ∈ range thin_legs  ⊢ (long) -/ ring
  --> x✝ : ℕ × ℕ;  i s : ℕ;  hm : (i, s) ∈ poles
  --> ⊢ NormLe 𝕊 (fun n => σ (pole (i, s) • ↑n) (thin_number j • ↑Dir.up) - zonalSum (thin_degrees J) (fun x => a x (i, s)) (inner ℝ ↑Dir.up ↑n)) (waveError (↑t) J (i, s).1)
  · -- The negative length has the opposite axis.
    let turn (n : Dir) : Dir := ⟨(-1 : ℝ) ^ s • n, by simp [norm_smul]⟩
    refine ((near i (mem_poles.1 hm).1).comp (turn .up).measurePreserving_inner).congr fun n => ?_
    --> n : Dir
    --> ⊢ (fun c => dataMove.cloudAt (thin_length i) (thin_number j) c + ↑↑t * dataMove.tipsAt (thin_length i) (thin_number j) c) (inner ℝ ↑(turn Dir.up) ↑n) - zonalSum (thin_degrees J) (fun x => ↑(wave (↑t) J x i)) (inner ℝ ↑(turn Dir.up) ↑n) = …
    have axis : pole (i, s) • n.1 = thin_length i • (turn n).1 := by
      simp only [turn, pole, thin_pole]; /-> ⊢ ((-1) ^ s * thin_length i) • ↑n = thin_length i • (-1) ^ s • ↑n -/ module
    rw [e, axis, eq_profile_of_map dataMove.cloud_map, eq_profile_of_map dataMove.tips_map]
    --> ⊢ … = Charge.profile (fun n => dataMove.cloud (thin_length i • n)) (thin_number j) (inner ℝ ↑Dir.up ↑(turn n)) + ↑t * Charge.profile (fun n => dataMove.tips (thin_length i • n)) (thin_number j) (inner ℝ ↑Dir.up ↑(turn n)) - …
    simp only [turn, real_inner_smul_left, real_inner_smul_right]
    --> ⊢ dataMove.cloudAt (thin_length i) (thin_number j) ((-1) ^ s * inner ℝ ↑Dir.up ↑n) + ↑↑t * dataMove.tipsAt (thin_length i) (thin_number j) ((-1) ^ s * inner ℝ ↑Dir.up ↑n) - zonalSum (thin_degrees J) (fun x => ↑(wave (↑t) J x i)) ((-1) ^ s * inner ℝ ↑Dir.up ↑n) = Charge.profile … (thin_number j) ((-1) ^ s * inner ℝ ↑Dir.up ↑n) + ↑t * Charge.profile … (thin_number j) ((-1) ^ s * inner ℝ ↑Dir.up ↑n) - …
    refine congrArg (_ - ·) (sum_congr rfl fun l _ => ?_)
    --> l : ℕ;  x✝ : l ∈ range (thin_degrees J)
    --> ⊢ (fun x => ↑(wave (↑t) J x i)) l * ↑(zonal l ((-1) ^ s * inner ℝ ↑Dir.up ↑n)) = (fun x => a x (i, s)) l * ↑(zonal l (inner ℝ ↑Dir.up ↑n))
    obtain e | e := neg_one_pow_eq_or ℝ s <;> simp only [a, pow_right_comm _ l, e] <;>
      simp [zonal_neg]
    --> e : (-1) ^ s = -1
    --> ⊢ ↑(wave (↑t) J l i) * ((-1) ^ l * ↑(zonal l (inner ℝ ↑Dir.up ↑n))) = (-1) ^ l * ↑(wave (↑t) J l i) * ↑(zonal l (inner ℝ ↑Dir.up ↑n))
    ring
  --> p : ℂ × Dir
  --> ⊢ zonalSum (thin_degrees J) (fun l => comb (a l) p.1) (inner ℝ ↑Dir.up ↑p.2) + ∑ m ∈ poles, id (tooth m p.1) * (σ (pole m • ↑p.2) (thin_number j • ↑Dir.up) - zonalSum (thin_degrees J) (fun x => a x m) (inner ℝ ↑Dir.up ↑p.2)) = combed σ (thin_number j • ↑Dir.up) p
  · simp only [mul_sub, sum_sub_distrib, zonalSum, comb, combed, mul_sum, sum_mul, mul_assoc,
      sum_comm (s := poles), id, add_sub_cancel]

theorem isSpectrum_charge : IsSpectrum (combSq dataMove.charge) (thin_own_size ^ 2) (own 1) :=
  H.isSpectrum_own 1 H.charges.low.isCharge (by simp [dataMove.charge_eq, add_comm])

theorem sampled_filter {f : Space → ℂ} (N : ℕ → ℝ) (h : IsFilter thin_tube M f)
    (le : ∀ j (ω : Dir), ‖f (thin_number j • ω)‖ ≤ N (min j move_count)) : Sampled f M N := …  -- left out, as it's much like another proof

theorem isFilter_smear (hm : m < thin_filters + 1) :
    IsFilter thin_tube (thin_filter_size m) (smear m) :=
  (isFilter_ballWave (H.smears m hm).1).mul (isFilter_ballWave (H.smears m hm).2)

/-- **The norm of the energy with the other dipole**, after filter `m`, is at most `filtered`. -/
theorem hasNorm_filtered (hi : i < thin_count) (hm : m < thin_filters + 1) (n : Dir) :
    HasNorm dataMove.charge (fun q => smear m q * blurred (thin_length i • n) q)
      (filtered i m) := …  -- left out, as it's much like another proof

end ThinChecks

end Jellium.Sharp.Thin

end

end Jellium.Upper.Sharp.Thinning.Tables

section Jellium.Upper.Sharp.Thinning.Soft

/-!
# The soft parts of the energy

At each point of route 0, we pair the comb of the energy with the density matrix, by the inequality
of Cauchy and Schwarz over the axis and the position. If the potential has a finite range, a ball of
positions is enough. Otherwise we need the cruder norms over all of space.

The energy is *soft* if its transform has no pole and falls like a Gaussian, in a whole tube of
complex wave vectors. Then it is smooth, and falls exponentially with the distance. Here `σ` is a
part of our charge, and `G` is the transform of a potential that moves with the other dipole `B`.

## Main statements

* `ThinChecks.exists_soft`: a filter makes the Coulomb energy soft.
* `ThinChecks.norm_energyDifference_le`: what the shells miss, by a ball of positions.
* `ThinChecks.norm_energyDifference_le_wide`: a bound that doesn't depend on the range.
-/

open MeasureTheory Real Finset Metric Numerics
open Jellium.Math Jellium.Kick Jellium.Growth Jellium.Dipoles
open scoped Shortcuts Topology

noncomputable section

namespace Jellium.Sharp.Thin

/-- The energy of the charge `σ` in the potential `G` has a transform below a Gaussian in the tube,
with the size `M` apart from the Coulomb factor. The energy of its comb has at most the norm `E`. -/
structure IsSoft (σ : Charge) (G : Space → ℂ) (M E : ℝ) : Prop where
  charge : IsCharge thin_tube (move_charge_size 0) σ
  continuous : Continuous G
  tube (x : Space) : Tube thin_tube (4 * π / thin_tube ^ 2 * M * envelope ·) fun q => G q * σ x q
  norm : NormLe volume (fun q => G q * √(combSq σ ‖q‖)) (√((2 * π) ^ 3) * E)

-- Left out here: 6 repetitive declarations (energyAt, seen, sensed, …, yields_univ).
variable {σ : Charge} {f g G : Space → ℂ} {M M' E R : ℝ} {B : Dipole} {j : ℕ} {S : Set Space}
  {F : Dir → Space → ℂ}
namespace ThinChecks
variable (H : ThinChecks)
include H

/-- A filter `f` that vanishes at the origin makes the Coulomb energy with the charge `g` soft. -/
theorem exists_soft (hσ : IsCharge thin_tube (move_charge_size 0) σ)
    (hf : IsFilter thin_tube M f) (zero : f 0 = 0) (hg : Continuous g)
    (tube : ∀ x, Tube thin_tube (M' * envelope ·) fun q => g q * σ x q)
    (norm : HasNorm σ (fun q => f q * g q) E) :
    ∃ G, IsSoft σ G (M * M') E ∧ ∀ᵐ q, G q = coulombHat q * (f q * g q) := by
  obtain ⟨G, hG, e⟩ := hf.exists_coulomb H.tube_pos zero
  --> G : Space → ℂ;  hG : IsFilter thin_tube (4 * π / thin_tube ^ 2 * M) G
  --> e : ∀ (q : Space), q ≠ 0 → G q = ↑(coulombHat q) * f q
  have ae : ∀ᵐ q, G q * g q = coulombHat q * (f q * g q) :=
    (volume.ae_ne 0).mono fun q hq => by rw [e q hq, mul_assoc]
  refine ⟨_, ⟨hσ, hG.continuous.fun_mul hg,
      fun x => by simpa only [mul_assoc] using (hG.tube H.tube_pos).mul (tube x),
      norm.memLp.ae_eq ?_, (congrArg _ (integral_congr_ae ?_)).trans_le norm.le⟩, ae⟩ <;>
    filter_upwards [ae] with q e <;> rw [e, Complex.ofReal_mul, mul_right_comm]

-- Left out here: 29 repetitive declarations (exists_energyAt_le, integrable_soft, measurable_energyAt, …, abs_pair_le).
end ThinChecks
end Jellium.Sharp.Thin
end
end Jellium.Upper.Sharp.Thinning.Soft
section Jellium.Upper.Sharp.Thinning.Main
open MeasureTheory Real Finset Filter Numerics
open Jellium.Math Jellium.Kick Jellium.Growth Jellium.Dipoles
open scoped Shortcuts Topology ComplexConjugate
noncomputable section
namespace Jellium.Sharp.Thin
variable {B : Dipole} {f g G : Space → ℂ} {σ : Charge} {ε δ M E : ℝ} {i j : ℕ}
namespace ThinChecks
variable (H : ThinChecks)
include H

/-- **The shells give the energy of the move**, up to the errors of both rules. -/
theorem movedEnergy_le :
    dataMove.movedEnergy (correlation dataPhase) ≤
      2 * overShells (dataMove.pointEnergy (correlation dataPhase)) +
        dataMove.shellEnergy (correlation dataPhase) + (length_error + thin_error) := by
  have comm :=
    dataMove.pairEnergy_comm isCorrelation_data (isSymmetric_correlation isPhase_dataPhase)
  --> comm : ∀ (d d' : ℝ), dataMove.pairEnergy (correlation dataPhase) d d' = dataMove.pairEnergy (correlation dataPhase) d' d
  have total : thin_error =
      2 * pointError + ∑ i ∈ range thin_count,
        |thin_volume i| * (softError i + thin_tips i * shortError (thin_class i)) := rfl
  -- The difference of the squared rules is their sum times their difference.
  have pairs := le_of_abs_le (norm_sum_le_of_le (E := ℝ) (range thin_count) fun i hi =>
    norm_mul_le_of_le (α := ℝ)
      (show |if i < shell_count then -thin_volume i else thin_volume i| ≤ |thin_volume i| by
        split <;> simp)
      (H.abs_pair_le (mem_range.1 hi)))
  --> pairs : ∑ b ∈ range thin_count, (if b < shell_count then -thin_volume b else thin_volume b) * ((overFine fun x => dataMove.pairEnergy (correlation dataPhase) x (thin_length b)) - overShells fun x => dataMove.pairEnergy (correlation dataPhase) x (thin_length b)) ≤ ∑ b ∈ range thin_count, |thin_volume b| * (softError b + thin_tips b * shortError (thin_class b))
  grw [H.fine.movedEnergy_le, total, ← le_of_abs_le H.abs_point_le, ← pairs, Move.shellEnergy]
  generalize dataMove.pairEnergy _ = F at *
  --> F : ℝ → ℝ → ℝ;  comm : ∀ (d d' : ℝ), F d d' = F d' d
  --> pairs : ∑ b ∈ range thin_count, … * ((overFine fun x => F x (thin_length b)) - overShells fun x => F x (thin_length b)) ≤ …
  --> ⊢ (long)
  have swap : overShells (fun d => overFine (F d)) = overFine fun d => overShells (F d) := by
    simp only [overShells, overFine, mul_sum]
    --> ⊢ ∑ a ∈ range shell_count, ∑ i ∈ range fine_count, shell_volume a * (fine_volume i * F (shell_length a) (fine_length i)) = ∑ a ∈ range fine_count, ∑ i ∈ range shell_count, fine_volume a * (shell_volume i * F (fine_length a) (shell_length i))
    rw [sum_comm]; congr! 2; rw [comm]; /-> x✝¹ : ℕ;  a✝¹ : x✝¹ ∈ range fine_count;  x✝ : ℕ;  a✝ : x✝ ∈ range shell_count  ⊢ shell_volume x✝ * (fine_volume x✝¹ * F (fine_length x✝¹) (shell_length x✝)) = fine_volume x✝¹ * (shell_volume x✝ * F (fine_length x✝¹) (shell_length x✝)) -/ ring
  simp only [comm _ (thin_length _), thin_count, sum_range_add]
  simp [sum_range, thin_volume, thin_length, mul_sub, overFine, overShells] at swap ⊢
  --> swap : ∑ i, shell_volume ↑i * ∑ i_1, fine_volume ↑i_1 * F (shell_length ↑i) (fine_length ↑i_1) = ∑ i, fine_volume ↑i * ∑ i_1, shell_volume ↑i_1 * F (fine_length ↑i) (shell_length ↑i_1)
  --> ⊢ (long)
  linarith

-- Left out here: 229 repetitive declarations (gaunt, gegenbauer_neg, legendre_neg, …, inner_fields).
end ThinChecks
end Jellium.Sharp.Thin
end
end Jellium.Upper.Sharp.Thinning.Main
section Jellium.Upper.Sharp.Sea.Table
open MeasureTheory Real Finset Numerics Jellium.Math Jellium.Kick Jellium.Dipoles
open Jellium.Growth (ν ν_pos ν_eq)
open scoped Shortcuts ComplexConjugate ComplexInnerProductSpace
noncomputable section
namespace Jellium.Sharp.Sea
variable {t u s l j n : ℕ} {v w : Orbital}

/-- A bound on all values of a table. For each sheet we use Cauchy and Schwarz, with a sea that is
large enough to hold it. -/
theorem norm_tableFun_le (t : ℕ) (z : Space) : ‖tableFun t z‖ ≤ sea_sup t := …  -- left out, as it's proved elsewhere

-- Left out here: 236 repetitive declarations (norm_inner_sub_le, norm_pow_apply_le, norm_le, …, sea_digits_spec).
end Jellium.Sharp.Sea
end
end Jellium.Upper.Sharp.Sea.Table
section Jellium.Upper.Sharp.Sea.Word
open Finset Numerics
noncomputable section
namespace Jellium.Sharp.Sea
variable {x y n d : ℕ} {a b e e' : ℝ}

/-- The checker's conversion of a real number is right, up to the `n` bits that it skips. -/
theorem isWide_wide (h : |a| ≤ 1) (hn : n = 0 ∨ n = 5) : IsWide (sea_wide n a) a (2 ^ n) := by
  have key := @sea_digits_spec 0 (56 - n) ((a + 1) * (2 ^ (55 - n) : ℕ) + 0.49997) 0.49997
    (by norm_num)
  rw [IsWide, sea_wide]
  --> ⊢ sea_digits (56 - n) (2 ^ (55 - n)) 0 ((a + 1) * ↑(2 ^ (55 - n)) + 0.49997) * 2 ^ n ≤ 2 ^ 56 ∧ |a| ≤ 1 ∧ |↑(sea_digits (56 - n) (2 ^ (55 - n)) 0 ((a + 1) * ↑(2 ^ (55 - n)) + 0.49997) * 2 ^ n) - 2 ^ 55 * (a + 1)| ≤ 2 ^ n
  rcases hn with rfl | rfl <;> norm_num at key ⊢ <;> grind

-- Left out here: 114 repetitive declarations (isWide_word, mul, sea_twin_lt, …, gridRadial).
end Jellium.Sharp.Sea
end
end Jellium.Upper.Sharp.Sea.Word
section Jellium.Upper.Sharp.Sea.Basis
open MeasureTheory Real Finset Metric Numerics Jellium.Math Jellium.Kick
open Jellium.Dipoles
open Complex (I)
open scoped Shortcuts ComplexConjugate ComplexInnerProductSpace
noncomputable section
namespace Jellium.Sharp.Sea

/-- The checker's sum for a term of even degree, before it is normalised. -/
def slotSum (g i slot : ℕ) : ℝ :=
  letI c := sea_slot_panel g 0 slot; letI l := sea_slot_degree g 0 slot
  ∑ a ∈ range (sea_row_nodes g c l), sea_panel_test g c (slot - sea_first_slot g 0 c l) a *
    sea_slot_bessel g (sea_first_slot g 1 c l + a) i

-- Left out here: 10 repetitive declarations (slotRadial, gridWave, gridPart, …, norm_radial_sub_le).
variable {g t c s l i j m : ℕ} {r σ η B : ℝ}

/-- Along any path, a table grows no faster than its terms, and starts from its own bound. -/
theorem hasExpType_tableFun {F : ℝ → ℕ → ℕ → ℕ → ℂ} {z : ℝ → Space}
    (hσ : 0 < σ) (e : ∀ x, tableFun t (z x) = overTable t (F x))
    (h : ∀ s l, ∀ j ∈ range (sea_terms t s l), ∃ M, ∀ τ > 0,
      HasExpType τ B M (F · (sea_panel t s) l j)) :
    HasExpType σ B (sea_sup t) fun x => tableFun t (z x) := by
  choose! M h using h
  --> M : ℕ → ℕ → ℕ → ℝ
  --> h : ∀ (s l j : ℕ), j ∈ range (sea_terms t s l) → ∀ τ > 0, HasExpType τ B (M s l j) fun x => F x (sea_panel t s) l j
  exact .of_forall hσ (fun τ hτ => (HasExpType.sum hτ fun s _ => .sum hτ fun l _ =>
      .sum hτ fun j hj => (h s l j hj τ hτ).real_mul (sea_coeff t s l j)).congr fun x => (e x).symm)
    fun _ => norm_tableFun_le t _

/-- A radial function of panel `c` has no wave numbers above `c + 1`. -/
theorem hasExpType_radial {p : ℝ → ℝ} (hp : Continuous p) (hσ : 0 < σ) :
    HasExpType σ (c + 1) (|√1.5| * ∫ q in panel c, |q * p q| * 1) (radial c l p ·) := …  -- left out, as it's much like another proof

/-- The slots of a row know their panel and degree. -/
theorem of_listed (lt : j < sea_listed g c l) :
    (c < sea_grid_panels g ∧ j < sea_grid_terms g c) ∧
    letI slot := sea_first_slot g 0 c l + j
    (sea_slot_panel g 0 slot = c ∧ sea_slot_degree g 0 slot = l) ∧
    ∀ i, slotSum g i slot = ∑ a ∈ range (sea_row_nodes g c l),
      sea_panel_test g c j a * gridBessel l (c + sea_panel_node g c a) (sea_radius g i) := by
  have listed := (ite_ne_right_iff.1 lt.ne_bot).1
  --> listed : 0 < sea_grid_row g c l ∧ c < sea_grid_panels g ∧ sea_grid_row g c l ≤ sea_grid_terms g c ∧ ∀ what < 2, ∀ n < if what = 0 then sea_grid_row g c l else sea_row_nodes g c l, sea_slot_panel g what (sea_first_slot g what c l + n) = c ∧ sea_slot_degree g what (sea_first_slot g what c l + n) = l
  rw [sea_listed, ite_eq_left listed] at lt
  --> lt : j < sea_grid_row g c l
  obtain ⟨-, hc, le, owns⟩ := listed
  --> hc : c < sea_grid_panels g;  le : sea_grid_row g c l ≤ sea_grid_terms g c
  --> owns : ∀ what < 2, ∀ n < if what = 0 then sea_grid_row g c l else sea_row_nodes g c l, sea_slot_panel g what (sea_first_slot g what c l + n) = c ∧ sea_slot_degree g what (sea_first_slot g what c l + n) = l
  refine ⟨⟨hc, lt.trans_le le⟩, owns 0 two_pos j lt, fun i => ?_⟩
  --> i : ℕ
  simp only [slotSum, owns 0 two_pos j lt, Nat.add_sub_cancel_left]
  --> ⊢ ∑ x ∈ range (sea_row_nodes g c l), sea_panel_test g c j x * sea_slot_bessel g (sea_first_slot g 1 c l + x) i = …
  congr! 2 with a ha
  --> a : ℕ;  ha : a ∈ range (sea_row_nodes g c l)
  --> ⊢ sea_slot_bessel g (sea_first_slot g 1 c l + a) i = gridBessel l (↑c + sea_panel_node g c a) (sea_radius g i)
  simp only [sea_slot_bessel, owns 1 one_lt_two a (mem_range.1 ha), Nat.add_sub_cancel_left]
  --> ⊢ sea_bessel l ((↑c + sea_panel_node g c a) * sea_radius g i) (sea_rough_number g c a * sea_rough_radius g i) = …
  exact (ite_eq_left (by grind [sea_row_nodes])).symm

/-- The checker numbers the nodes of a panel with alternating signs. -/
theorem gridRadial_eq (hc : c ≠ 0) :
    gridRadial g c l j r =
      (√(2 * j + 1) * ∑ a ∈ range (2 * sea_rule_size (sea_grid_rule g c)),
        sea_panel_test g c j a * gridBessel l (c + sea_panel_node g c a) r : ℝ) := by
  rw [gridRadial, ite_eq_right hc, mul_sum, sum_pairs, Complex.ofReal_sum]
  --> ⊢ (gaussMean (sea_grid_rule g c) fun x => ↑(2 * √1.5 * (zonal j x * (↑c + x) * gridBessel l (↑c + x) r))) = ∑ i ∈ range (sea_rule_size (sea_grid_rule g c)), ↑(√(2 * ↑j + 1) * (sea_panel_test g c j (2 * i) * gridBessel l (↑c + sea_panel_node g c (2 * i)) r) + √(2 * ↑j + 1) * (sea_panel_test g c j (2 * i + 1) * gridBessel l (↑c + sea_panel_node g c (2 * i + 1)) r))
  refine sum_congr rfl fun a _ => ?_
  --> a : ℕ;  x✝ : a ∈ range (sea_rule_size (sea_grid_rule g c))  ⊢ (long)
  simp [sea_panel_test, sea_panel_node, pow_succ, Nat.mul_add_div, sea_legendre_eq, zonal]
  ring

namespace Fits

variable (h : Fits g t)
include h

/-- The grid has a slot for each term. -/
theorem slot (hj : j ∈ range (sea_terms t s l)) :
    letI c := sea_panel t s
    (c < sea_grid_panels g ∧ j < sea_grid_terms g c) ∧
    ∀ i, slotRadial g i (sea_first_slot g 0 c l + j) = gridRadial g c l j (sea_radius g i) := …  -- left out, as it's much like another proof

/-- **A table on a grid** has the symmetries, the growth and the accuracy that our cubature
needs. -/
theorem sampled (hg : IsGrid g) (hη : 0 < η) :
    Sampled g η (sea_order t) (sea_momentum t) (sea_degrees t)
      (sea_sup t) (sea_sup t + sea_table_slip g t) (tableFun t) (gridValue g t) := by
  refine ⟨continuous_tableFun t, fun r φ c hc => ?_, fun r c hc => ?_,
      fun ω => hasExpType_tableFun hg.strip_pos (tableFun_smul t · ω.norm) fun s l j hj =>
        ⟨_, fun τ hτ =>
          (((hasExpType_radial continuous_profile hτ).const_mul le_rfl).mul (.const hτ le_rfl)).mono
            (by norm_cast; grind [sea_momentum, sea_panel, term_spec hj]) le_rfl⟩,
      fun r => hasExpType_tableFun hη (fun θ => tableFun_smul t r (norm_meridian θ)) fun s l j hj =>
        ⟨_, fun τ hτ => ((hasExpType_sphY (term_spec hj).1 hτ).const_mul le_rfl).mono
          (mod_cast (term_spec hj).2.2.1.le) le_rfl⟩, fun i hi c hc => ?_⟩ <;>
    simp only [tableFun_smul t _ (norm_direction hc _), sphY_direction hc, mul_zero, cis_zero,
      mul_one, overTable, Int.natAbs_natCast]
  --> r φ c : ℝ;  hc : c ∈ Set.Icc (-1) 1  ⊢ (long)
  · simp only [sum_mul, mul_assoc]
  --> r c : ℝ;  hc : c ∈ Set.Icc (-1) 1  ⊢ (long)
  · simp only [map_sum, radial_neg, map_mul, Complex.conj_ofReal]
  --> i : ℕ;  hi : i ∈ range (sea_radii g);  c : ℝ;  hc : c ∈ Set.Icc (-1) 1
  --> ⊢ ‖∑ x ∈ range (sea_sheets t), ∑ x_1 ∈ range (sea_degrees t), ∑ x_2 ∈ range (sea_terms t x x_1), ↑(sea_coeff t x x_1 x_2) * (I ^ x_1 * ↑(radial (sea_panel t x) x_1 (sea_profile (sea_panel t x) x_1 x_2) (sea_radius g i)) * ↑(sea_harmonic (sea_order t) x_1 c)) - gridValue g t i c‖ ≤ sea_sup t + sea_table_slip g t - sea_sup t
  simp only [add_sub_cancel_left, sea_table_slip, gridValue_eq, gridWave_eq, Complex.ofReal_sum,
    mul_sum, sum_mul, sum_comm (t := range (sea_sheets t)), ← sum_sub_distrib]
  --> ⊢ ‖∑ x ∈ range (sea_sheets t), ∑ x_1 ∈ range (sea_degrees t), ∑ x_2 ∈ range (sea_terms t x x_1), (… - I ^ x_1 * ↑(sea_coeff t x x_1 x_2 * slotRadial g i (sea_first_slot g 0 (sea_panel t x) x_1 + x_2)) * ↑(sea_harmonic (sea_order t) x_1 c))‖ ≤ ∑ x ∈ range (sea_sheets t), ∑ x_1 ∈ range (sea_degrees t), ∑ i ∈ range (sea_terms t x x_1), sea_panel_slip g (sea_panel t x) * (√(2 * ↑x_1 + 1) * |sea_coeff t x x_1 i|)
  iterate 3 refine norm_sum_le_of_le _ fun _ hj => ?_
  --> hj✝¹ : x✝² ∈ range (sea_sheets t);  hj✝ : x✝¹ ∈ range (sea_degrees t)
  --> hj : x✝ ∈ range (sea_terms t x✝² x✝¹)
  --> ⊢ ‖↑(sea_coeff t x✝² x✝¹ x✝) * (I ^ x✝¹ * ↑(radial (sea_panel t x✝²) x✝¹ (sea_profile (sea_panel t x✝²) x✝¹ x✝) (sea_radius g i)) * ↑(sea_harmonic (sea_order t) x✝¹ c)) - I ^ x✝¹ * ↑(sea_coeff t x✝² x✝¹ x✝ * slotRadial g i (sea_first_slot g 0 (sea_panel t x✝²) x✝¹ + x✝)) * ↑(sea_harmonic (sea_order t) x✝¹ c)‖ ≤ sea_panel_slip g (sea_panel t x✝²) * (√(2 * ↑x✝¹ + 1) * |sea_coeff t x✝² x✝¹ x✝|)
  rw [Complex.ofReal_mul, (h.slot hj).2, mul_left_comm (I ^ _), mul_assoc (_ : ℂ) (_ * _),
    ← mul_sub, ← sub_mul, ← mul_sub]
  --> ⊢ ‖↑(sea_coeff t x✝² x✝¹ x✝) * (I ^ x✝¹ * (… - gridRadial g (sea_panel t x✝²) x✝¹ x✝ (sea_radius g i)) * ↑(sea_harmonic (sea_order t) x✝¹ c))‖ ≤ …
  exact (norm_mul_le_of_le le_rfl (norm_mul_le_of_le
    (norm_mul_le_of_le le_rfl (hg.norm_radial_sub_le (h.slot hj).1 (hg.radius_spec hi)))
    ((Complex.norm_real _).trans_le (abs_harmonic_le (term_spec hj).1 hc)))).trans_eq
    (by simp; /-> ⊢ |sea_coeff t x✝² x✝¹ x✝| * (sea_panel_slip g (sea_panel t x✝²) * √(2 * ↑x✝¹ + 1)) = … -/ ring)

-- Left out here: 25 repetitive declarations (fieldOf, dataField, shellKick, …, mismatch_re).
end Fits
end Jellium.Sharp.Sea
end
end Jellium.Upper.Sharp.Sea.Basis
section Jellium.Upper.Sharp.Sea.Product
open MeasureTheory Real Finset Metric Numerics Jellium.Math Jellium.Kick
open Jellium.Dipoles
open Complex (I)
open Jellium.Growth (ν ν_eq ν_pos)
open scoped Shortcuts ComplexConjugate ComplexInnerProductSpace
noncomputable section
namespace Jellium.Sharp.Sea
variable {g k t u c l j m sine : ℕ} {r σ B a : ℝ} {v w : Orbital}

/-- **What the checker computes** for a product. -/
theorem product_spec (h : sea_grid_holds g = 1) (hk : sea_field_grid k = g)
    (ht : sea_is_product t k sine u a = 1) :
    Alike t u ∧ sea_sine t ≤ 1 ∧ (sea_order t = 0 ∨ sea_shift t = 0) ∧ Fits g t ∧ Fits g u ∧
    sea_error u + sea_field_tail k * (sea_sup u + |sea_shift t|) +
      √(gridSum g (sea_field_rule k) (fun i c =>
          mismatch t (fieldOf k (sea_radius g i ^ 2) (sea_radius g i * c)) (gridValue g t i c)
            (gridValue g u i c)) +
        ‖tableVec t - tableVec u‖ ^ 2 + sea_cubature_error t) ≤ sea_error t := by
  obtain ⟨lt, lt', own, -, rfl, -⟩ := holds_iff.1 ht
  --> lt : t < sea_tables;  lt' : k < sea_fields;  own : sea_field t = k
  --> ht : sea_is_product t k sine (sea_parent t) a = 1
  --> ⊢ Alike t (sea_parent t) ∧ sea_sine t ≤ 1 ∧ (sea_order t = 0 ∨ sea_shift t = 0) ∧ Fits g t ∧ Fits g (sea_parent t) ∧ sea_error (sea_parent t) + sea_field_tail k * (sea_sup (sea_parent t) + |sea_shift t|) + √((gridSum g (sea_field_rule k) fun i c => mismatch t … (gridValue g t i c) (gridValue g (sea_parent t) i c)) + ‖tableVec t - tableVec (sea_parent t)‖ ^ 2 + sea_cubature_error t) ≤ sea_error t
  unfold sea_grid_holds at h
  extract_lets _ _ _ _ _ _ wave field holds at h
  --> test✝ : ℕ → ℕ → ℕ → ℝ;  bessel✝ even✝ zernike✝ basis✝ : ℕ → ℕ → ℝ;  wave : ℕ → ℕ → ℕ → ℝ
  --> field holds : ℕ → ℕ
  --> h : (if ∀ a < sea_fields / 343 + 1, ∀ b < 7, ∀ c < 7, ∀ d < 7, holds (343 * a + 49 * b + 7 * c + d) = 1 then 1 else 0) = 1
  have e : wave = gridWave g := rfl
  replace h : holds k = 1 := by
    convert holds_iff.1 h (k / 343) _ (k / 49 % 7) _ (k / 7 % 7) _ (k % 7) _ <;> omega
  rw [show holds k = _ from ite_eq_left ⟨lt', hk⟩] at h
  --> h : field k = 1
  simp only [field, holds_iff, ← imp_iff_not_or, ne_eq, e] at h
  obtain ⟨rank, listed⟩ := h.2 t lt own
  --> rank : sea_rank t < sea_products_below k sea_tables
  --> listed : (∑ t_1 ∈ range sea_tables, if sea_field t_1 = k ∧ sea_rank t_1 = sea_rank t then t_1 else 0) = t
  obtain ⟨order, first, sine, shift, fits, fits', le⟩ := listed ▸ h.1 _ rank
  --> ht : sea_is_product t k sine✝ (sea_parent t) a = 1;  order : sea_order (sea_parent t) = sea_order t
  --> first : sea_first_panel (sea_parent t) = sea_first_panel t;  sine : sea_sine t ≤ 1
  --> shift : sea_order t = 0 ∨ sea_shift t = 0;  fits : sea_fits g t = 1
  --> fits' : sea_fits g (sea_parent t) = 1
  have alike : Alike t (sea_parent t) := ⟨order.symm, first.symm⟩
  refine ⟨alike, sine, shift, fits, fits', le_of_eq_of_le ?_ le⟩
  rw [alike.norm_sub_sq, gridSum]
  congr! 8 with i hi b
  --> i : ℕ;  hi : i ∈ range radii✝;  b : ℕ;  a✝ : b ∈ range (sea_rule_size (sea_field_rule k))  ⊢ (long)
  rw [fieldOf_eq]
  simp only [mismatch_re, gridValue, gridPart, sea_kin, order, ite_true, one_ne_zero, ite_false]

/-! ### The error of a product -/

theorem sine_weights (h : sea_sine t ≤ 1) :
    |((1 + sea_sine t) / 2 : ℝ)| + |((1 - sea_sine t) / 2 : ℝ)| = 1 := by
  interval_cases sea_sine t <;> norm_num

namespace ProductChecks

variable (h : ProductChecks)
include h

theorem isGrid (hg : g < sea_grids) : IsGrid g := …  -- left out, as it's much like another proof

theorem tableVec_zero : tableVec 0 = 0 ∧ ∀ z, tableFun 0 z = 0 := by
  simp [tableVec, tableFun, overTable, h.tables.1]

/-- **The error of a product**, if its parent is taken at face value. -/
theorem norm_sub_le (ht : sea_is_product t k sine u a = 1)
    (hw : HasValues w fun z => change t (dataField k z) (tableFun u z)) :
    Alike t u ∧ ‖tableVec u + w - tableVec t‖ ≤ sea_error t - sea_error u := by
  obtain ⟨-, hk, own, -, parent, -⟩ := holds_iff.1 ht
  --> hk : k < sea_fields;  own : sea_field t = k;  parent : sea_parent t = u
  obtain ⟨hg, hq, set⟩ := h.fields k hk
  --> hg : sea_field_grid k < min sea_grids sea_field_grids;  hq : sea_field_rule k < sea_rules
  --> set : HasSettings k
  have grid := h.isGrid (lt_min_iff.1 hg).1
  --> grid : IsGrid (sea_field_grid k)
  obtain ⟨alike, sine, shift, fits, fits', le⟩ :=
    product_spec (holds_of_recursion _ sea_grids_hold.eq_def h.products (lt_min_iff.1 hg).2) rfl ht
  --> ht : sea_is_product t k sine✝ u a = 1;  alike : Alike t u;  sine : sea_sine t ≤ 1
  --> shift : sea_order t = 0 ∨ sea_shift t = 0;  fits : Fits (sea_field_grid k) t
  --> fits' : Fits (sea_field_grid k) u
  --> le : sea_error u + sea_field_tail k * (sea_sup u + |sea_shift t|) + √((gridSum (sea_field_grid k) (sea_field_rule k) fun i c => mismatch t (fieldOf k (↑(sea_radius (sea_field_grid k) i) ^ 2) (↑(sea_radius (sea_field_grid k) i) * ↑c)) (gridValue (sea_field_grid k) t i c) (gridValue (sea_field_grid k) u i c)) + ‖tableVec t - tableVec u‖ ^ 2 + sea_cubature_error t) ≤ sea_error t
  have inside := hasValues_orbitalOf (hw.memLp.indicator
    (measurableSet_ball (x := 0) (ε := sea_extent (sea_field_grid k))).nullMeasurableSet)
  --> inside : HasValues (orbitalOf ((ball 0 (sea_extent (sea_field_grid k))).indicator fun z => change t (dataField k z) (tableFun u z))) ((ball 0 (sea_extent (sea_field_grid k))).indicator fun z => change t (dataField k z) (tableFun u z))
  generalize orbitalOf _ = v at inside
  -- Outside the ball, the field is tiny and the parent is bounded.
  --> v : Orbital;  inside : HasValues v …
  obtain ⟨F, small, tail⟩ := set.exists_tail set.2.2.1
  --> F : Space → ℂ;  small : NormLe volume F (sea_field_beyond k (sea_extent (sea_field_grid k)) / √ν)
  --> tail : ∀ x ∉ ball 0 (sea_extent (sea_field_grid k)), ‖dataField k x‖ ≤ (F x).re
  have pos : 0 ≤ sea_sup u := (norm_nonneg _).trans (norm_tableFun_le u 0)
  have outer := (hw.sub inside).norm_le (small.of_le (b := sea_sup u + |sea_shift t|)
    (hw.sub inside).memLp.aestronglyMeasurable (by positivity) fun z => by
      --> z : Space
      --> ⊢ ‖change t (dataField k z) (tableFun u z) - (ball 0 (sea_extent (sea_field_grid k))).indicator (fun z => change t (dataField k z) (tableFun u z)) z‖ ≤ (sea_sup u + |sea_shift t|) * ‖F z‖
      rw [Set.indicator]; split_ifs with hz
      --> hz : z ∈ ball 0 (sea_extent (sea_field_grid k))  ⊢ ‖… - …‖ ≤ (sea_sup u + |sea_shift t|) * ‖F z‖
      · rw [sub_self, norm_zero]; /-> ⊢ 0 ≤ (sea_sup u + |sea_shift t|) * ‖F z‖ -/ positivity
      --> hz : z ∉ ball 0 (sea_extent (sea_field_grid k))
      --> ⊢ ‖change t (dataField k z) (tableFun u z) - 0‖ ≤ (sea_sup u + |sea_shift t|) * ‖F z‖
      grw [sub_zero, change, norm_mul, norm_add_le, norm_add_le, norm_tableFun_le,
        ← (F z).re_le_norm, ← tail z hz, mul_comm]
      --> ⊢ (sea_sup u + ‖↑(sea_shift t)‖) * (‖↑((1 + ↑(sea_sine t)) / 2) * dataField k z‖ + ‖↑((1 - ↑(sea_sine t)) / 2) * (starRingEnd ℂ) (dataField k z)‖) ≤ (sea_sup u + |sea_shift t|) * ‖dataField k z‖
      simp only [norm_mul, Complex.norm_real, norm_eq_abs, Complex.norm_conj, ← add_mul,
        sine_weights sine, one_mul, le_rfl])
  --> outer : ‖w - v‖ ≤ √ν * ((sea_sup u + |sea_shift t|) * (sea_field_beyond k (sea_extent (sea_field_grid k)) / √ν))
  rw [mul_left_comm, mul_div_cancel₀ _ (sqrt_pos.2 ν_pos).ne', mul_comm] at outer
  --> outer : ‖w - v‖ ≤ sea_field_beyond k (sea_extent (sea_field_grid k)) * (sea_sup u + |sea_shift t|)
  refine ⟨alike, ?_⟩
  --> ⊢ ‖tableVec u + w - tableVec t‖ ≤ sea_error t - sea_error u
  grw [← le, add_assoc, add_sub_cancel_left,
    show tableVec u + w - tableVec t = w - v + (v - (tableVec t - tableVec u)) by abel]
  --> ⊢ ‖w - v + (v - (tableVec t - tableVec u))‖ ≤ sea_field_tail k * (sea_sup u + |sea_shift t|) + √((gridSum (sea_field_grid k) (sea_field_rule k) fun i c => mismatch t (fieldOf k (↑(sea_radius (sea_field_grid k) i) ^ 2) (↑(sea_radius (sea_field_grid k) i) * ↑c)) (gridValue (sea_field_grid k) t i c) (gridValue (sea_field_grid k) u i c)) + ‖tableVec t - tableVec u‖ ^ 2 + sea_cubature_error t)
  refine norm_add_le_of_le outer (le_sqrt_of_sq_le ?_)
  -- Inside, we sum the mismatch over the grid.
  --> ⊢ ‖v - (tableVec t - tableVec u)‖ ^ 2 ≤ … + sea_cubature_error t
  have φ := set.sampled grid.strip_pos (h.hasParts hk)
  --> φ : Sampled (sea_field_grid k) (sea_field_eta k) 0 0 1 (sea_field_size k) (sea_field_size k) (dataField k) fun i c => fieldOf k (↑(sea_radius (sea_field_grid k) i) ^ 2) (↑(sea_radius (sea_field_grid k) i) * ↑c)
  have y := alike.1 ▸ fits'.sampled grid set.1
  --> y : Sampled (sea_field_grid k) (sea_field_eta k) (↑(sea_order t)) (sea_momentum u) (sea_degrees u) (sea_sup u) (sea_sup u + sea_table_slip (sea_field_grid k) u) (tableFun u) (gridValue (sea_field_grid k) u)
  have product :=
    ((φ.smul ((1 + sea_sine t) / 2)).add (φ.conjugate.smul ((1 - sea_sine t) / 2))).mul
      (y.add (y.const _ (mod_cast shift : _ ∨ sea_shift t = 0)))
  simp only [← add_mul, sine_weights sine, one_mul, zero_add] at product
  have all :=
    product.conjugate.mul (product.add (((fits.sampled grid set.1).smul (-2)).add (y.smul 2)))
  rw [abs_neg, abs_two] at all
  subst own parent
  --> hk : sea_field t < sea_fields;  hg : sea_field_grid (sea_field t) < min sea_grids sea_field_grids
  --> hq : sea_field_rule (sea_field t) < sea_rules;  set : HasSettings (sea_field t)
  --> grid : IsGrid (sea_field_grid (sea_field t));  fits : Fits (sea_field_grid (sea_field t)) t
  --> small : NormLe volume F (sea_field_beyond (sea_field t) (sea_extent (sea_field_grid (sea_field t))) / √ν)
  --> tail : ∀ x ∉ ball 0 (sea_extent (sea_field_grid (sea_field t))), ‖dataField (sea_field t) x‖ ≤ (F x).re
  --> φ : Sampled (sea_field_grid (sea_field t)) (sea_field_eta (sea_field t)) 0 0 1 (sea_field_size (sea_field t)) (sea_field_size (sea_field t)) (dataField (sea_field t)) fun i c => fieldOf (sea_field t) (↑(sea_radius (sea_field_grid (sea_field t)) i) ^ 2) (↑(sea_radius (sea_field_grid (sea_field t)) i) * ↑c)
  --> alike : Alike t (sea_parent t);  pos : 0 ≤ sea_sup (sea_parent t)
  --> ht : sea_is_product t (sea_field t) sine✝ (sea_parent t) a = 1
  --> hw : HasValues w fun z => change t (dataField (sea_field t) z) (tableFun (sea_parent t) z)
  --> fits' : Fits (sea_field_grid (sea_field t)) (sea_parent t)
  --> inside : HasValues v ((ball 0 (sea_extent (sea_field_grid (sea_field t)))).indicator fun z => change t (dataField (sea_field t) z) (tableFun (sea_parent t) z))
  --> outer : ‖w - v‖ ≤ sea_field_beyond (sea_field t) (sea_extent (sea_field_grid (sea_field t))) * (sea_sup (sea_parent t) + |sea_shift t|)
  --> y : Sampled (sea_field_grid (sea_field t)) (sea_field_eta (sea_field t)) (↑(sea_order t)) (sea_momentum (sea_parent t)) (sea_degrees (sea_parent t)) (sea_sup (sea_parent t)) (sea_sup (sea_parent t) + sea_table_slip (sea_field_grid (sea_field t)) (sea_parent t)) (tableFun (sea_parent t)) (gridValue (sea_field_grid (sea_field t)) (sea_parent t))
  --> ⊢ (long)
  grw [add_right_comm, sea_cubature_error]
  refine le_trans ?_ (add_le_add_left (Sampled.integral_le all.mono (h.rules _ hq) grid) _)
  rw [← integral_indicator measurableSet_ball]
  refine le_of_eq (.trans ?_ (congrArg (·.re + ‖tableVec t - tableVec (sea_parent t)‖ ^ 2)
    ((inside.inner (inside.add (((hasValues_tableVec t).smul (-2)).add
      ((hasValues_tableVec (sea_parent t)).smul 2)))).trans ?_)))
  --> ⊢ ‖v - (tableVec t - tableVec (sea_parent t))‖ ^ 2 = ⟪v, v + (-2 • tableVec t + 2 • tableVec (sea_parent t))⟫.re + ‖tableVec t - tableVec (sea_parent t)‖ ^ 2
  · simp [norm_sub_sq (𝕜 := ℂ) v, ← Complex.ofReal_pow, inner_sub_right, inner_smul_right]; /-> ⊢ ‖v‖ ^ 2 - 2 * (⟪v, tableVec t⟫.re - ⟪v, tableVec (sea_parent t)⟫.re) = ‖v‖ ^ 2 + (-(2 * ⟪v, tableVec t⟫.re) + 2 * ⟪v, tableVec (sea_parent t)⟫.re) -/ ring
  · congr! 3; simp only [Set.indicator]; /-> x✝ : Space  ⊢ (long) -/ split_ifs <;> simp [change]

theorem near_self (ht : t < sea_tables) : Near t (tableVec t) := by
  simpa [Near] using h.tables.2.2.2 t ht

/-- A table of a field itself, or of its real part. -/
theorem near_of_empty (ht : sea_is_product t k sine 0 a = 1)
    (hw : HasValues w fun z =>
      ((1 + sine) / 2 * dataField k z + (1 - sine) / 2 * conj (dataField k z)) * a) : Near t w := …  -- left out, as it's much like another proof

/-- **A kick doesn't magnify the error of the parent.** -/
theorem near_kick {U : Space → ℂ} (hU : IsKick U) (e : dataField k = (U · - 1))
    (ht : sea_is_product t k 1 u a = 1) (hv : Near u v) :
    Alike t u ∧ Near t (mulOp U v + (a : ℂ) • kickVec U) := by
  obtain ⟨-, -, -, sine, -, rfl⟩ := holds_iff.1 ht
  --> sine : sea_sine t = 1;  ht : sea_is_product t k 1 u (sea_shift t) = 1
  --> ⊢ Alike t u ∧ Near t ((mulOp U) v + ↑(sea_shift t) • kickVec U)
  refine (h.norm_sub_le ht (((((hasValues_tableVec u).mul hU.memLp).sub (hasValues_tableVec u)).add
    ((hasValues_kickVec hU).smul (sea_shift t))).congr
    fun z => by simp [change, e, sine]; ring)).imp_right fun le => ?_
  --> le : ‖tableVec u + ((mulOp U) (tableVec u) - tableVec u + ↑(sea_shift t) • kickVec U) - tableVec t‖ ≤ sea_error t - sea_error u
  --> ⊢ Near t ((mulOp U) v + ↑(sea_shift t) • kickVec U)
  unfold Near
  --> ⊢ ‖(mulOp U) v + ↑(sea_shift t) • kickVec U - tableVec t‖ ≤ sea_error t
  convert norm_add_le_of_le le (norm_mulOp_apply_le hU.memLp (hU.1 · |>.le) hv) using 1
  --> ⊢ … = ‖tableVec u + ((mulOp U) (tableVec u) - tableVec u + ↑(sea_shift t) • kickVec U) - tableVec t + (mulOp U) (v - tableVec u)‖
  exacts [by rw [map_sub]; congr 1; abel, by ring]

-- Left out here: 6 repetitive declarations (KickChecks, partKick, Tabled, …, isOdd_shellKick).
end ProductChecks
end Jellium.Sharp.Sea
end
end Jellium.Upper.Sharp.Sea.Product
section Jellium.Upper.Sharp.Sea.Amplitude
open MeasureTheory Real Finset Numerics Jellium.Math Jellium.Kick Jellium.Dipoles
open scoped Shortcuts ComplexConjugate ComplexInnerProductSpace
noncomputable section
namespace Jellium.Sharp.Sea
variable {p t t' : ℕ} {u v w : Space → ℂ} {x y : Orbital}

/-- The whole kick is the product of its outer and inner factors. -/
theorem KickChecks.shellKick_eq (h : KickChecks) (hp : p < sea_kicks) :
    shellKick (p % 2) (p / 2) = fun z => partKick p 1 z * partKick p 0 z := funext fun z => by
  --> ⊢ shellKick (p % 2) (p / 2) z = partKick p 1 z * partKick p 0 z
  obtain ⟨-, -, -, -, first, next, size, -⟩ := holds_iff.1 (h.kicks p hp).1
  --> first : phase_first (sea_field_phase (sea_kick_field p 0)) = phase_first (p % 2)
  --> next : phase_first (sea_field_phase (sea_kick_field p 1)) = phase_first (sea_field_phase (sea_kick_field p 0)) + phase_size (sea_field_phase (sea_kick_field p 0))
  --> size : phase_size (sea_field_phase (sea_kick_field p 0)) + phase_size (sea_field_phase (sea_kick_field p 1)) = phase_size (p % 2)
  simp only [partKick, shellKick, dipoleKick, ← cis_add, dataPhase, phase_value, ← first, ← size,
    next, sum_range_add, add_assoc]
  congr 1; abel

-- Left out here: 146 repetitive declarations (exists_tail, tabled, hsLe_parityPart, …, rest_le).
end Jellium.Sharp.Sea
end
end Jellium.Upper.Sharp.Sea.Amplitude
section Jellium.Upper.Sharp.Boson.Bound
open MeasureTheory Real Finset Numerics Jellium.Math Jellium.Kick Jellium.Dipoles
open Jellium.Growth (ν ν_eq)
open scoped Shortcuts ComplexConjugate ComplexInnerProductSpace
noncomputable section
namespace Jellium.Sharp.Sea
variable {J : ℕ → Space → ℝ} (hJ : ∀ s, IsPhase (J s)) {k : ℝ} {H : Type} [NormedAddCommGroup H]
  [InnerProductSpace ℂ H] {φ : Op →ₗ[ℂ] H} {e : H}
variable (W : Move) {G X : ℕ → Space → ℂ} {ε μ : ℕ → ℕ → ℝ}

/-- The charge of shell `a` times its volume, for the axis `n` and a vertical wave vector of length
`k`. -/
def shellCharge (a : ℕ) (k : ℝ) (n : Dir) : ℂ :=
  shell_volume a * W.ofLength (shell_length a) n (k • Dir.up)

/-- The amplitude of the density wave that the moved electrons carry at the wave number `k`, if the
dipole of shell `a` has the field `G a`. -/
def carried (G : ℕ → Space → ℂ) (k : ℝ) : ℂ :=
  ∑ a ∈ range shell_count, ∫ n, shellCharge W a k n * G a (k • n) ∂𝕊

/-- The charges' side of Young's inequality for one kind of error, at the wave number `k`, if the
shells have the prices `μ`. -/
def toll (μ : ℕ → ℕ → ℝ) (kind : ℕ) (k : ℝ) : ℝ :=
  ∑ a ∈ range shell_count, μ a kind / k ^ 2 * axisMeanSq (exposed kind (shellCharge W a k))

/-- At the wave number `k`, the model and its tolls raise the structure factor by at most `b`. The
tolls for the pairs multiply the unknown `‖R‖²`, which can absorb them if they are at most 1. -/
def IsCovered (G X : ℕ → Space → ℂ) (μ : ℕ → ℕ → ℝ) (k b : ℝ) : Prop :=
  toll W μ 0 k + toll W μ 1 k ≤ 1 ∧
  (structureFactor k + toll W μ 2 k) * ‖1 + carried W G k‖ ^ 2 -
    structureFactor k - 2 * (carried W X k).re + toll W μ 3 k ≤ b

@[fun_prop]
theorem continuous_shellCharge (a : ℕ) (k : ℝ) : Continuous (shellCharge W a k) := by
  unfold shellCharge Move.ofLength; /-> ⊢ Continuous fun n => ↑(shell_volume a) * W.charge (shell_length a • ↑n) (k • ↑Dir.up) -/ fun_prop

/-- What the three-point term and one boson truly add to the structure factor. -/
def structureChange (J : ℕ → Space → ℝ) (k : ℝ) : ℂ :=
  letI wave Γ a d (n n' : Space) := ν * hat (onShells Γ (shell_length a) d (n, n')) (k • Dir.up)
  ∑ a ∈ range shell_count, (2 * ∫ n, shellCharge W a k n * wave (correlation J) a 0 n 0 ∂𝕊 +
    ∑ b ∈ range shell_count, ∫ n, shellCharge W a k n *
      ∫ n', conj (shellCharge W b k n') * wave (oneBoson J) a (shell_length b) n (-n') ∂𝕊 ∂𝕊)

include hJ

/-- The energy of the three-point term and one boson is `12 π` times the integral of what they add
to the structure factor. -/
theorem hasIntegralIoi_structureChange :
    HasIntegralIoi (fun k => 12 * π * (structureChange W J k).re)
      (2 * overShells (W.pointEnergy (correlation J)) + W.shellEnergy (oneBoson J)) := by
  have turn (d) (U : Space ≃ₗᵢ[ℝ] Space) (n q) : W.ofLength d (U n) (U q) = W.ofLength d n q := by
    simp only [Move.ofLength, ← map_smul U, W.charge_map]
  have shells {F : ℝ → ℝ → ℝ} {E : ℝ → ℝ} (h : ∀ d, HasIntegralIoi (F d) (E d)) :
      HasIntegralIoi (fun k => overShells (F · k)) (overShells E) :=
    .sum fun _ _ => (h _).const_mul _
  have point (d) := hasIntegralIoi_coupling (ρ' := fun _ _ => 1) (W.bdd_ofLength d) (.const 1)
    ((isCorrelation_correlation hJ).shells d 0) ((isSymmetric_correlation hJ).isotropic d 0)
    (by simp [turn]) (by simp)
  --> point : ∀ (d : ℝ), HasIntegralIoi (fun k => 12 * π * (∫ (n : Dir), W.ofLength d (↑n) (k • ↑Dir.up) * ∫ (n' : Dir), (starRingEnd ℂ) 1 * (↑ν * hat (onShells (correlation J) d 0 (↑n, -↑n')) (k • ↑Dir.up)) ∂𝕊 ∂𝕊).re) (coupling (W.ofLength d) (fun x x_1 => 1) (onShells (correlation J) d 0)).re
  have pair (d d') := hasIntegralIoi_coupling (W.bdd_ofLength d) (W.bdd_ofLength d')
    ((isCorrelation_oneBoson hJ).shells d d') ((isSymmetric_oneBoson hJ).isotropic d d')
    (by simp [turn]) fun _ => W.conj_charge _
  --> pair : ∀ (d d' : ℝ), HasIntegralIoi (fun k => 12 * π * (∫ (n : Dir), W.ofLength d (↑n) (k • ↑Dir.up) * ∫ (n' : Dir), (starRingEnd ℂ) (W.ofLength d' (↑n') (k • ↑Dir.up)) * (↑ν * hat (onShells (oneBoson J) d d' (↑n, -↑n')) (k • ↑Dir.up)) ∂𝕊 ∂𝕊).re) (coupling (W.ofLength d) (W.ofLength d') (onShells (oneBoson J) d d')).re
  convert! ((shells point).const_mul 2).add (shells fun d => shells (pair d)) using 2
  --> x✝ : ℝ  ⊢ (long)
  generalize 12 * π = c
  --> c : ℝ  ⊢ (long)
  simp +unfoldPartialApp [structureChange, overShells, shellCharge, onShells, mul_sum, mul_add,
    sum_add_distrib, mul_assoc, mul_left_comm (W.ofLength ..) (shell_volume _), integral_const_mul,
    mul_left_comm c]

variable (h : ∀ a < shell_count, IsModel J (shell_length a) (G a) (X a) (ε a))
  (hμ : ∀ a < shell_count, ∀ kind < 4, 0 < μ a kind)
include h hμ

/-- **The bound at one wave number.** The structure factor rises at most by `b`, plus the errors'
side of Young's inequality. -/
theorem IsCovered.structureChange_le {b : ℝ} (covered : IsCovered W G X μ k b) (hk : 0 < k) :
    (structureChange W J k).re ≤
      b + ∑ a ∈ range shell_count, ∑ kind ∈ range 4,
        (∫ n, misfit J (shell_length a) (G a) (X a) kind (k • n) ∂𝕊) / (μ a kind / k ^ 2) := by
  obtain ⟨H, _, _, _, φ, e, fibre⟩ := (isShortRange_mildSpace hJ).exists_isFibre
    (q := k • Dir.up) (by simp [hk.ne', ne_zero_of_mem_unit_sphere])
  --> H : Type;  w✝² : NormedAddCommGroup H;  w✝¹ : InnerProductSpace ℂ H;  w✝ : CompleteSpace H
  --> φ : Op →ₗ[ℂ] H;  e : H;  fibre : IsFibre (↑(mildSpace J)) (k • ↑Dir.up) φ e
  replace h (a) (ha : a ∈ range shell_count) := h a (mem_range.1 ha)
  -- One boson is a Gram matrix in the fibre, so each shell has a mean vector there.
  --> h : ∀ a ∈ range shell_count, IsModel J (shell_length a) (G a) (X a) (ε a)
  have gram (a ha b hb n n') := (hat_oneBoson hJ (h a ha).mild (h b hb).mild n n' _).trans
    (fibre.inner _ (pairAmplitude_mem (isMild_centred hJ (h b hb).mild n')) _
      (pairAmplitude_mem (isMild_centred hJ (h a ha).mild n))).symm
  --> gram : ∀ a ∈ range shell_count, ∀ b ∈ range shell_count, ∀ (n n' : Dir), ↑ν * hat (onShells (oneBoson J) (shell_length a) (shell_length b) (↑n, -↑n')) (k • ↑Dir.up) = ⟪φ (pairAmplitude J (centred (shell_length b • ↑n'))), φ (pairAmplitude J (centred (shell_length a • ↑n)))⟫
  have means : ∀ a ∈ range shell_count, ∃ V, HasMean (shellCharge W a k)
      (fun n => φ (pairAmplitude J (centred (shell_length a • n)))) V := by
    refine fun a ha => exists_hasMean (continuous_shellCharge W a k) ?_
    --> a : ℕ;  ha : a ∈ range shell_count
    --> ⊢ IsBdd fun p => ⟪φ (pairAmplitude J (centred (shell_length a • ↑p.1))), φ (pairAmplitude J (centred (shell_length a • ↑p.2)))⟫
    simp only [← gram a ha a ha]
    --> ⊢ IsBdd fun p => ↑ν * hat (onShells (oneBoson J) (shell_length a) (shell_length a) (↑p.2, -↑p.1)) (k • ↑Dir.up)
    exact .mul (.const _) (((isCorrelation_oneBoson hJ).shells _ _).isBdd_hat.comp
      fun p : Dir × Dir => ((p.2.1, -p.1.1), k • Dir.up.1))
  choose! V hV using means
  -- We test the rest `R` against itself and against the screened wave.
  --> V : ℕ → H
  --> hV : ∀ a ∈ range shell_count, HasMean (shellCharge W a k) (fun n => φ (pairAmplitude J (centred (shell_length a • ↑n)))) (V a)
  obtain ⟨R, total⟩ : ∃ R, ∑ a ∈ range shell_count, V a = R + carried W G k • e :=
    ⟨_, (sub_add_cancel _ _).symm⟩
  have rest := sum_le_sum fun a ha => (h a ha).rest_le hJ fibre hk
    (fun kind lt => div_pos (hμ a (mem_range.1 ha) kind lt) (pow_pos hk 2))
    (continuous_shellCharge W a k) (hV a ha) R (1 + carried W G k)
  have square (a ha b hb) := (hV a ha).inner (hV b hb)
  --> square : ∀ a ∈ range shell_count, ∀ b ∈ range shell_count, ∫ (n : Dir), shellCharge W a k n * ∫ (n' : Dir), (starRingEnd ℂ) (shellCharge W b k n') * ⟪φ (pairAmplitude J (centred (shell_length b • ↑n'))), φ (pairAmplitude J (centred (shell_length a • ↑n)))⟫ ∂𝕊 ∂𝕊 = ⟪V b, V a⟫
  simp +contextual only [structureChange, gram, square]
  --> ⊢ (∑ x ∈ range shell_count, (2 * ∫ (n : Dir), shellCharge W x k n * (↑ν * hat (onShells (correlation J) (shell_length x) 0 (↑n, 0)) (k • ↑Dir.up)) ∂𝕊 + ∑ x_1 ∈ range shell_count, ⟪V x_1, V x⟫)).re ≤ …
  simp only [sum_range_succ, sum_range_zero, ← mul_sum, ← Complex.re_sum, sum_add_distrib,
    sum_sub_distrib, ← inner_sum, ← sum_inner, ← sum_smul, ← carried.eq_1, ← toll.eq_1, total,
    add_sub_cancel_right] at rest ⊢
  simp only [inner_add_left, inner_add_right, inner_smul_left, inner_smul_right, fibre.wave,
    ← inner_conj_symm R e, Dir.norm_smul, abs_of_pos hk] at rest ⊢
  -- That bounds `2 ‖R‖²`. One half pays the tolls, and the other is a term of `‖e + V‖²`.
  obtain ⟨flat, le⟩ := covered
  --> flat : toll W μ 0 k + toll W μ 1 k ≤ 1
  --> le : (structureFactor k + toll W μ 2 k) * ‖1 + carried W G k‖ ^ 2 - structureFactor k - 2 * (carried W X k).re + toll W μ 3 k ≤ b
  --> ⊢ (long)
  simp [Complex.sq_norm, Complex.normSq_apply, ← Complex.ofReal_pow, -inner_conj_symm] at rest le ⊢
  --> le : (structureFactor k + toll W μ 2 k) * ((1 + (carried W G k).re) * (1 + (carried W G k).re) + (carried W G k).im * (carried W G k).im) - structureFactor k - 2 * (carried W X k).re + toll W μ 3 k ≤ b
  --> ⊢ (long)
  linear_combination rest + le + ‖R‖ ^ 2 * flat

/-- **The three-point term and one boson**, from local models of the dipoles with the errors `ε`,
any positive prices `μ`, and a function `B` that covers almost every wave number. -/
theorem energy_le_of_models {B : ℝ → ℝ} {b : ℝ} (hB : HasIntegralIoi B b)
    (covered : ∀ᵐ k, 0 < k → IsCovered W G X μ k (B k)) :
    2 * overShells (W.pointEnergy (correlation J)) + W.shellEnergy (oneBoson J) ≤
      12 * π * (b + ∑ a ∈ range shell_count, ∑ kind ∈ range 4, ε a kind ^ 2 / 3 / μ a kind) := by
  -- With the factor `k²`, the means over all spheres add up to an integral over the momenta.
  have radial {f ε} (h : IsSpectralDensity f ε) (μ : ℝ) :
      HasIntegralIoi (fun k => (∫ n, f (k • n) ∂𝕊) / (μ / k ^ 2)) ((∫ q, f q) / (4 * π) / μ) := by
    obtain ⟨int, e⟩ := integral_polar h.integrable
    --> int : IntegrableOn (fun r => r ^ 2 • ∫ (n : Dir), f (r • ↑n) ∂𝕊) (Set.Ioi 0) volume
    --> e : ∫ (x : Space), f x = (4 * π) • ∫ (r : ℝ) in Set.Ioi 0, r ^ 2 • ∫ (n : Dir), f (r • ↑n) ∂𝕊
    convert (HasIntegralIoi.mk int rfl).const_mul μ⁻¹ using 1
    --> ⊢ (fun k => (∫ (n : Dir), f (k • ↑n) ∂𝕊) / (μ / k ^ 2)) = fun x => μ⁻¹ * x ^ 2 • ∫ (n : Dir), f (x • ↑n) ∂𝕊
    exacts [funext fun k => by rw [smul_eq_mul]; field, by simp [e, inv_mul_eq_div]]
  have density (a ha kind lt) := (h a (mem_range.1 ha)).isSpectralDensity hJ kind (mem_range.1 lt)
  --> density : ∀ a ∈ range shell_count, ∀ kind ∈ range 4, IsSpectralDensity (misfit J (shell_length a) (G a) (X a) kind) (ε a kind)
  grw [(hasIntegralIoi_structureChange hJ W).le
    ((hB.add (.sum fun a ha =>
      .sum fun kind lt => radial (density a ha kind lt) (μ a kind))).const_mul (12 * π))
    (covered.mono fun k c hk => by grw [(c hk).structureChange_le hJ W h hμ hk])]
  --> ⊢ 12 * π * (b + ∑ i ∈ range shell_count, ∑ i_1 ∈ range 4, (∫ (q : Space), misfit J (shell_length i) (G i) (X i) i_1 q) / (4 * π) / μ i i_1) ≤ …
  gcongr 5 with a ha kind lt
  --> a : ℕ;  ha : a ∈ range shell_count;  kind : ℕ;  lt : kind ∈ range 4  ⊢ 0 ≤ μ a kind
  · exact (hμ a (mem_range.1 ha) kind (mem_range.1 lt)).le
  --> a : ℕ;  ha : a ∈ range shell_count;  kind : ℕ;  lt : kind ∈ range 4
  --> ⊢ (∫ (q : Space), misfit J (shell_length a) (G a) (X a) kind q) / (4 * π) ≤ ε a kind ^ 2 / 3
  · grw [(density a ha kind lt).le]; apply le_of_eq; /-> ⊢ 4 * π / 3 * ε a kind ^ 2 / (4 * π) = ε a kind ^ 2 / 3 -/ field

-- Left out here: 14 repetitive declarations (tableTransform, tableWave, model, …, isModel).
end Jellium.Sharp.Sea
end
end Jellium.Upper.Sharp.Boson.Bound
section Jellium.Upper.Sharp.Boson.Slope
open MeasureTheory Real Finset Numerics Jellium.Math Jellium.Dipoles
open scoped Shortcuts
noncomputable section
namespace Jellium.Sharp.Sea

/-- The interpolant for partial wave `l` of the slope of shell `a`, with its volume, at the wave
number `1 + 2 s + x`. -/
def slopeWave (s a l : ℕ) (x : ℝ) : ℝ :=
  if l < boson_degrees s a then
    ∑ i ∈ range sea_band_nodes, lagrange sea_band_nodes i x * boson_sample s a l i else 0

variable {N n s a l : ℕ} {x M : ℝ} {p : ℝ → ℝ}

theorem isPolynomial_slopeWave : IsPolynomial sea_band_nodes (slopeWave s a l) := by
  unfold slopeWave
  --> ⊢ IsPolynomial sea_band_nodes fun x => if l < boson_degrees s a then ∑ i ∈ range sea_band_nodes, lagrange sea_band_nodes i x * boson_sample s a l i else 0
  split
  --> h✝ : l < boson_degrees s a  ⊢ IsPolynomial sea_band_nodes fun x => …
  · refine .sum fun i _ => .mul (.sum fun j hj => .const_mul ⟨_, ?_, fun _ => rfl⟩ _) (.const _)
    --> i : ℕ;  x✝ : i ∈ range sea_band_nodes;  j : ℕ;  hj : j ∈ range sea_band_nodes
    --> ⊢ (Polynomial.Chebyshev.T ℝ ↑j).natDegree ≤ sea_band_nodes
    simpa using (mem_range.1 hj).le
  --> h✝ : ¬l < boson_degrees s a  ⊢ IsPolynomial sea_band_nodes fun x => 0
  · exact (IsPolynomial.const 0).mono bot_le

variable (hx : x ∈ Set.Icc (-1) 1)
include hx

/-- A polynomial is at most `M` on `[-1, 1]` if its Chebyshev series is so at the angles `t / 256`,
with a margin for its derivative. These angles reach beyond `π`. -/
theorem _root_.Jellium.Math.IsPolynomial.le_of_tests (h : IsPolynomial n p) (hn : n < N)
    (tests : ∀ t < (1024 : ℕ),
      letI c j := ∑ b ∈ range N, sea_share N j b * p (cos (sea_angle N b))
      ∑ j ∈ range N, (c j * cos (j * (t / 256)) + |c j| * (j / 256)) ≤ M) : p x ≤ M := …  -- left out, as it's much like another proof

/-- **The slope of a shell** is within `boson_slip` of its interpolated partial waves, at any wave
number of a band, in the root mean square over its axis. -/
theorem nearSeries_slope (h : HasCharges) (hN : 0 < sea_band_nodes) (hs : s < sea_bands)
    (ha : a < shell_count) {k : ℝ} (e : 1 + 2 * s + x = k) (hk : 0 < k) :
    NearSeries
      (fun c => (shell_volume a / k : ℝ) * (dataMove.ofLength (shell_length a)).profile k c)
      (boson_degrees s a) (slopeWave s a · x) (boson_slip s a) := by
  have charge := h.isCharge (shell_length a)
  --> charge : IsCharge (2 * move_tube 0) (move_charge_size 0) (dataMove.ofLength (shell_length a))
  have number (i) (hi : i ∈ range sea_band_nodes) : boson_number s i < move_numbers ∧
      1 + 2 * s + cos (sea_angle sea_band_nodes i) = move_number (boson_number s i) := by
    rw [mem_range] at hi
    --> hi : i < sea_band_nodes
    refine ⟨Nat.add_lt_add_left (by unfold sea_wave_numbers; nlinarith) _, ?_⟩
    --> ⊢ 1 + 2 * ↑s + cos (sea_angle sea_band_nodes i) = move_number (boson_number s i)
    simp [move_number, boson_number, sea_wave_number, Nat.add_mul_div_left _ _ hN,
      Nat.div_eq_of_lt hi, Nat.mod_eq_of_lt hi]
  -- First we replace the computed samples by the true ones, whose weights are at most 2.
  have samples := NormLe.sum fun i hi =>
    ((h.charge ha (number i hi).1 (boson_degrees s a)).const_mul
      (Complex.norm_real (boson_scale s a i)).le).const_mul (norm_lagrange_le (i := i) hx hN)
  rw [boson_slip, add_comm]
  --> ⊢ NearSeries … (boson_degrees s a) (fun x_1 => ↑(slopeWave s a x_1 x)) (∑ i ∈ range sea_band_nodes, 2 * (|boson_scale s a i| * move_charge_error a (boson_number s i) (boson_degrees s a)) + (1 + 2 * ↑sea_band_nodes) * (2 * (|shell_volume a| * move_charge_size 0 / (2 * move_tube 0)) * sharp_geometric (sharp_arsinh (2 * move_tube 0)) sea_band_nodes))
  refine NearSeries.perturb
    (f := fun c => ∑ i ∈ range sea_band_nodes, lagrange sea_band_nodes i x *
      (boson_scale s a i * Charge.profile _ (move_number (boson_number s i)) c))
    (samples.congr fun c => (sum_sub_distrib ..).trans (congrArg _ (sum_comm.trans ?_)))
    (.of_bound (by have := charge.continuous_profile; fun_prop) (.of_forall fun c => ?_))
  --> c : ℝ
  --> ⊢ ∑ y ∈ range (boson_degrees s a), ∑ x_1 ∈ range sea_band_nodes, (fun x_2 => ↑(lagrange sea_band_nodes x_1 x) * (↑(boson_scale s a x_1) * ↑(move_charge a (boson_number s x_1) x_2))) y * ↑(zonal y c) = zonalSum (boson_degrees s a) (fun x_1 => ↑(slopeWave s a x_1 x)) c
  · exact sum_congr rfl fun l hl => by simp [slopeWave, boson_sample, mem_range.1 hl, sum_mul]
  -- Along each ray, Schwarz's lemma lets us divide by the wave number.
  --> c : ℝ
  --> ⊢ ‖… - ∑ i ∈ range sea_band_nodes, ↑(lagrange sea_band_nodes i x) * (↑(boson_scale s a i) * (dataMove.ofLength (shell_length a)).profile (move_number (boson_number s i)) c)‖ ≤ …
  obtain ⟨f, strip, ef⟩ :=
    (((charge.const_mul (shell_volume a)).tube (direction c 0)).ray Dir.up).exists_div
      (fun _ => le_rfl) (by simp [Move.ofLength, Move.charge_zero])
  --> f : ℝ → ℂ
  --> strip : Strip (2 * move_tube 0) (fun z => (if ‖z‖ < 2 * move_tube 0 then |shell_volume a| * move_charge_size 0 else |shell_volume a| * move_charge_size 0) / max (2 * move_tube 0) ‖z‖) f
  --> ef : ∀ (x : ℝ), ↑(shell_volume a) * dataMove.ofLength (shell_length a) (direction c 0) (x • ↑Dir.up) = ↑x * f x
  have value {k : ℝ} (hk : 0 < k) :
      (shell_volume a / k : ℝ) * (dataMove.ofLength (shell_length a)).profile k c = f k := by
    simp [Charge.profile, div_mul_eq_mul_div, ef, hk.ne']
  refine le_of_eq_of_le ?_
    (norm_sub_lagrange_le hx ((strip.comp_add (1 + 2 * s)).mono fun z _ => ?_) hN)
  --> ⊢ … = ‖f (1 + 2 * ↑s + x) - ∑ i ∈ range sea_band_nodes, ↑(lagrange sea_band_nodes i x) * f (1 + 2 * ↑s + cos (sea_angle sea_band_nodes i))‖
  · rw [value hk, e]
    --> ⊢ ‖f k - …‖ = ‖f k - …‖
    congr! 4 with i hi
    --> i : ℕ;  hi : i ∈ range sea_band_nodes  ⊢ ↑(boson_scale s a i) * … = …
    rw [(number i hi).2, boson_scale, value (h.number_pos _ (number i hi).1)]
  --> z : ℂ;  x✝ : |z.im| < 2 * move_tube 0
  --> ⊢ (if ‖↑(1 + 2 * ↑s) + z‖ < 2 * move_tube 0 then … else |shell_volume a| * move_charge_size 0) / max (2 * move_tube 0) ‖↑(1 + 2 * ↑s) + z‖ ≤ |shell_volume a| * move_charge_size 0 / (2 * move_tube 0)
  · rw [ite_self]
    --> ⊢ |shell_volume a| * move_charge_size 0 / max (2 * move_tube 0) ‖↑(1 + 2 * ↑s) + z‖ ≤ |shell_volume a| * move_charge_size 0 / (2 * move_tube 0)
    exact div_le_div_of_nonneg_left
      ((norm_nonneg _).trans (((charge.const_mul _).tube 0).norm_le 0)) charge.pos (le_max_left ..)

end Jellium.Sharp.Sea

end

end Jellium.Upper.Sharp.Boson.Slope

section Jellium.Upper.Sharp.Boson.Main

/-!
# The checker's bound on the three-point term and one boson

We apply `energy_le_of_models` to the tables of `Model` and the slopes of `Slope`. It needs a
function that *covers* each wave number, which means that it bounds the model's change of
the structure factor together with the tolls. On each band this is a polynomial, which Fejér's rule
integrates exactly. Beyond the bands the tables vanish, and only the tolls remain, which fall like
`1 / k²`.

## Main statement

* `BosonChecks.energy_le`: the two terms are at most `boson_energy`.
-/

open MeasureTheory Real Finset Numerics Jellium.Math Jellium.Kick Jellium.Dipoles
open scoped Shortcuts

noncomputable section

namespace Jellium.Sharp.Sea

/-- The assertions of `WaveNumbers.py` and `Energies.py`. -/
structure BosonChecks : Prop where
  sizes : 0 < sea_bands ∧ 0 < sea_band_nodes
  prices : ∀ a < shell_count, ∀ kind < 4, 0 < boson_price a kind
  /-- The tables vanish beyond the bands. -/
  sheets : ∀ a < shell_count, ∀ role < 3, sea_sheets (boson_table a role) ≤ sea_bands
  /-- On each band, the tolls for the pairs are at most 1. See `IsPolynomial.le_of_tests`. -/
  tests : ∀ s < sea_bands, ∀ t < (1024 : ℕ), ∑ j ∈ range boson_terms,
    (boson_term s j * cos (j * (t / 256)) + |boson_term s j| * (j / 256)) ≤ 1
  /-- Beyond the bands, the tolls for the pairs are at most 1 too. -/
  far : boson_far_toll 0 + boson_far_toll 1 ≤ boson_end ^ 2

/-- A polynomial that bounds a `toll`, at the wave number `1 + 2 s + x`. -/
def tollBound (s kind : ℕ) (x : ℝ) : ℝ :=
  ∑ a ∈ range shell_count, boson_price a kind *
    (1001 * boson_slip s a ^ 2 + 1.001 *
      ∑ l ∈ range (boson_degrees s a), if 2 ≤ kind ∨ l % 2 = kind then slopeWave s a l x ^ 2 else 0)

/-- A polynomial that is nearly the wave `carried` by one part of the model, at the wave number
`1 + 2 s + x`. -/
def carriedWave (s role : ℕ) (x : ℝ) : ℝ :=
  ∑ a ∈ range shell_count, boson_factor a role *
    ∑ l ∈ range (boson_degrees s a), slopeWave s a l x * tableWave s (boson_table a role) l x

/-- The polynomial that covers band `s`. It is the expression in `IsCovered`, with a polynomial
bound for each term. -/
def bandCover (s : ℕ) (x : ℝ) : ℝ :=
  letI free := if s = 0 then sea_structure (1 + x) else 1
  letI slip := boson_carried_error s 0 + boson_carried_error s 1
  (free + tollBound s 2 x) *
      ((1 + slip) * ((1 + (carriedWave s 0 x + carriedWave s 1 x)) ^ 2 + slip)) - free -
    2 * (carriedWave s 2 x - boson_carried_error s 2) + tollBound s 3 x

variable {s a n kind role L : ℕ} {x k ε : ℝ} {ρ : Dir → ℂ} {f : ℝ → ℂ} {P : ℕ → ℝ}

theorem boson_polynomial_eq (θ : ℝ) :
    boson_polynomial n s θ =
      if n = 0 then tollBound s 0 (cos θ) + tollBound s 1 (cos θ) else bandCover s (cos θ) := by
  simp only [boson_polynomial, bandCover, tollBound, carriedWave, slopeWave, tableWave,
    lagrange_cos, boson_share, sea_zonal_eq]

theorem isPolynomial_tollBound : IsPolynomial (2 * sea_band_nodes) (tollBound s kind) := …  -- left out, as it's much like another proof

/-- A bound on its degree. -/
theorem isPolynomial_bandCover :
    IsPolynomial (4 * sea_band_nodes + 2 * sea_most_terms + 3) (bandCover s) := by
  have wave (role) : IsPolynomial (sea_band_nodes + sea_most_terms) (carriedWave s role) :=
    .sum fun _ _ => .const_mul (.sum fun _ _ => isPolynomial_slopeWave.mul isPolynomial_tableWave) _
  have free : IsPolynomial 3 fun x => if s = 0 then sea_structure (1 + x) else 1 := by
    split
    --> h✝ : s = 0  ⊢ IsPolynomial 3 fun x => sea_structure (1 + x)
    exacts [isPolynomial_structure.comp (.linear (1 + ·)), (IsPolynomial.const 1).mono bot_le]
  have square := ((IsPolynomial.const 1).add ((wave 0).add (wave 1))).pow 2
  --> square : IsPolynomial (2 * max 0 (max (sea_band_nodes + sea_most_terms) (sea_band_nodes + sea_most_terms))) fun x => (1 + (carriedWave s 0 x + carriedWave s 1 x)) ^ 2
  exact (((((free.add isPolynomial_tollBound).mul ((square.add (.const _)).const_mul _)).sub
    free).sub (((wave 2).sub (.const _)).const_mul 2)).add isPolynomial_tollBound).mono (by omega)

/-! ### Means over the axis -/

theorem inner_up (x : Space) : inner ℝ Dir.up.1 x = x 2 := by
  simp [Dir.up, EuclideanSpace.inner_single_left]

/-- The even or odd part of a function has at most its norm. -/
theorem normLe_exposed (h : NormLe 𝕊 ρ ε) (kind : ℕ) : NormLe 𝕊 (exposed kind ρ) ε := …  -- left out, as it's much like another proof

/-- The even and odd parts of a function have its even and odd partial waves, so Parseval's identity
bounds their mean squares. The constants 1001 and 1.001 separate the error `ε`. -/
theorem axisMeanSq_exposed_le (h : NearSeries f L (P ·) ε) :
    axisMeanSq (exposed kind fun n => k * f (n.1 2)) ≤ k ^ 2 *
      (1001 * ε ^ 2 + 1.001 * ∑ l ∈ range L, if 2 ≤ kind ∨ l % 2 = kind then P l ^ 2 else 0) := …  -- left out, as it's much like another proof

/-- The mean product of a function with a table on a sphere is nearly the sum over their partial
waves. -/
theorem norm_mean_sub_le (h : NearSeries f L (P ·) ε) (hf : Continuous f) (t : ℕ)
    (hx : x ∈ Set.Icc (-1) 1) :
    ‖∫ n, f (n.1 2) * zonalSum (sea_degrees t) (tableWave s t · x) (n.1 2) ∂𝕊 -
        (∑ l ∈ range L, P l * tableWave s t l x : ℝ)‖ ≤
      ε * √(sea_most_terms ^ 2 / 3 * sea_sheet_square t s) := …  -- left out, as it's much like another proof

namespace BosonChecks

variable (h : BosonChecks) (sea : SeaChecks) (charges : HasCharges)
include h sea charges

/-! ### Covering all wave numbers -/

/-- In a band, `tollBound` bounds the tolls, and `carriedWave` is close to the carried waves. -/
theorem in_band (hs : s < sea_bands) (hk : k ∈ panel (1 + 2 * s)) :
    letI x := k - (1 + 2 * s)
    (∀ kind < 4, toll dataMove boson_price kind k ≤ tollBound s kind x) ∧
    ∀ role,
      ‖carried dataMove (model role) k - carriedWave s role x‖ ≤ boson_carried_error s role := by
  have pos : 0 < k := panel_subset hk
  have hx : k - (1 + 2 * s) ∈ Set.Icc (-1) 1 := by grind [mem_band]
  have slope (a) (ha : a ∈ range shell_count) :=
    nearSeries_slope hx charges h.sizes.2 hs (mem_range.1 ha) (add_sub_cancel ..) pos
  -- Each charge is `k` times its slope, which cancels the `1 / k` in the tolls and in the tables.
  --> slope : ∀ a ∈ range shell_count, NearSeries (fun c => ↑(shell_volume a / k) * (dataMove.ofLength (shell_length a)).profile k c) (boson_degrees s a) (fun x => ↑(slopeWave s a x (k - (1 + 2 * ↑s)))) (boson_slip s a)
  have e (a) : shellCharge dataMove a k = fun n =>
      k * ((shell_volume a / k : ℝ) * (dataMove.ofLength (shell_length a)).profile k (n.1 2)) :=
    funext fun n => by
      --> a : ℕ;  n : Dir
      --> ⊢ shellCharge dataMove a k n = ↑k * (↑(shell_volume a / k) * (dataMove.ofLength (shell_length a)).profile k ((↑n).ofLp 2))
      simp [shellCharge, (charges.isCharge _).eq_profile, inner_up, ← mul_assoc, mul_div_cancel₀,
        pos.ne']
  refine ⟨fun kind lt => sum_le_sum fun a ha => ?_, fun role => ?_⟩
  --> kind : ℕ;  lt : kind < 4;  a : ℕ;  ha : a ∈ range shell_count
  --> ⊢ boson_price a kind / k ^ 2 * axisMeanSq (exposed kind (shellCharge dataMove a k)) ≤ boson_price a kind * (1001 * boson_slip s a ^ 2 + 1.001 * ∑ l ∈ range (boson_degrees s a), if 2 ≤ kind ∨ l % 2 = kind then slopeWave s a l (k - (1 + 2 * ↑s)) ^ 2 else 0)
  · have := h.prices a (mem_range.1 ha) kind lt
    --> this : 0 < boson_price a kind
    grw [e, axisMeanSq_exposed_le (slope a ha), ← mul_assoc, div_mul_cancel₀ _ (by positivity)]
  --> role : ℕ
  rw [carried, carriedWave, Complex.ofReal_sum, ← sum_sub_distrib]
  --> ⊢ ‖∑ x ∈ range shell_count, (∫ (n : Dir), shellCharge dataMove x k n * model role x (k • ↑n) ∂𝕊 - ↑(boson_factor x role * ∑ l ∈ range (boson_degrees s x), slopeWave s x l (k - (1 + 2 * ↑s)) * tableWave s (boson_table x role) l (k - (1 + 2 * ↑s))))‖ ≤ boson_carried_error s role
  refine norm_sum_le_of_le _ fun a ha =>
    le_of_eq_of_le ?_ (norm_mul_le_of_le (Complex.norm_real _).le (norm_mean_sub_le (slope a ha)
      (((charges.isCharge _).continuous_profile k).const_mul _) _ hx))
  --> a : ℕ;  ha : a ∈ range shell_count  ⊢ (long)
  have : (k : ℂ) ≠ 0 := mod_cast pos.ne'
  rw [mul_sub, ← integral_const_mul, Complex.ofReal_mul, e]
  congr! 4 with n
  --> x✝ : Dir
  --> ⊢ (fun n => ↑k * (↑(shell_volume a / k) * (dataMove.ofLength (shell_length a)).profile k ((↑n).ofLp 2))) x✝ * model role a (k • ↑x✝) = ↑(boson_factor a role) * (↑(shell_volume a / k) * (dataMove.ofLength (shell_length a)).profile k ((↑x✝).ofLp 2) * zonalSum (sea_degrees (boson_table a role)) (fun x => ↑(tableWave s (boson_table a role) x (k - (1 + 2 * ↑s)))) ((↑x✝).ofLp 2))
  rw [model, tableTransform_smul (sea.is_field (mem_range.1 ha) role) hk]
  --> ⊢ … * (↑(boson_factor a role) * (… / ↑k)) = ↑(boson_factor a role) * (↑(shell_volume a / k) * (dataMove.ofLength (shell_length a)).profile k ((↑x✝).ofLp 2) * zonalSum (sea_degrees (boson_table a role)) (fun x => ↑(tableWave s (boson_table a role) x (k - (1 + 2 * ↑s)))) ((↑x✝).ofLp 2))
  field

/-- **The polynomial covers its band.** -/
theorem isCovered_band (hs : s < sea_bands) (hk : k ∈ panel (1 + 2 * s)) :
    IsCovered dataMove (fun a q => model 0 a q + model 1 a q) (model 2) boson_price k
      (bandCover s (k - (1 + 2 * s))) := by
  obtain ⟨tolls, waves⟩ := h.in_band sea charges hs hk
  --> tolls : ∀ kind < 4, toll dataMove boson_price kind k ≤ tollBound s kind (k - (1 + 2 * ↑s))
  --> waves : ∀ (role : ℕ), ‖carried dataMove (model role) k - ↑(carriedWave s role (k - (1 + 2 * ↑s)))‖ ≤ boson_carried_error s role
  have pos : 0 < k := panel_subset hk
  constructor
  -- The tolls for the pairs are at most 1, by the checker's tests.
  --> ⊢ toll dataMove boson_price 0 k + toll dataMove boson_price 1 k ≤ 1
  · grw [tolls 0 (by simp), tolls 1 (by simp)]
    --> ⊢ tollBound s 0 (k - (1 + 2 * ↑s)) + tollBound s 1 (k - (1 + 2 * ↑s)) ≤ 1
    refine IsPolynomial.le_of_tests (p := fun x => tollBound s 0 x + tollBound s 1 x)
      (N := boson_terms) (by grind [mem_band]) (isPolynomial_tollBound.add isPolynomial_tollBound)
      (by simp [boson_terms]) ?_
    --> ⊢ ∀ t < 1024, ∑ j ∈ range boson_terms, ((fun j => ∑ b ∈ range boson_terms, sea_share boson_terms j b * (tollBound s 0 (cos (sea_angle boson_terms b)) + tollBound s 1 (cos (sea_angle boson_terms b)))) j * cos (↑j * (↑t / 256)) + |(fun j => ∑ b ∈ range boson_terms, sea_share boson_terms j b * (tollBound s 0 (cos (sea_angle boson_terms b)) + tollBound s 1 (cos (sea_angle boson_terms b)))) j| * (↑j / 256)) ≤ 1
    simpa only [boson_term, boson_toll, boson_polynomial_eq, ite_true] using h.tests s hs
  --> ⊢ (structureFactor k + toll dataMove boson_price 2 k) * ‖1 + carried dataMove … k‖ ^ 2 - structureFactor k - 2 * (carried dataMove (model 2) k).re + toll dataMove boson_price 3 k ≤ bandCover s (k - (1 + 2 * ↑s))
  have free : structureFactor k = if s = 0 then sea_structure (1 + (k - (1 + 2 * s))) else 1 := by
    rw [mem_band] at hk
    --> hk : 2 * ↑s < k ∧ k < 2 * ↑s + 2
    split_ifs with first
    --> first : s = 0  ⊢ structureFactor k = sea_structure (1 + (k - (1 + 2 * ↑s)))
    · simp_all [structureFactor, le_of_lt]
    --> first : ¬s = 0  ⊢ structureFactor k = 1
    · exact structureFactor_eq_one (le_trans (by norm_cast; omega) hk.1.le)
  have int (role a) := integrable_dir ((continuous_shellCharge dataMove a k).fun_mul
    (((hasTransform_tableVec (boson_table a role)).smul (boson_factor a role)).continuous pos))
  -- This bound on the square of an inexact number has no modulus, and so is a polynomial.
  --> int : ∀ (role a : ℕ), Integrable (fun i => shellCharge dataMove a k i * (↑(boson_factor a role) * tableTransform (boson_table a role) (k • ↑i))) 𝕊
  have square {z : ℂ} {y ε : ℝ} (le : ‖z - y‖ ≤ ε) : ‖z‖ ^ 2 ≤ (1 + ε) * (y ^ 2 + ε) := by
    grw [norm_le_insert' z y, le, Complex.norm_real, norm_eq_abs, ← sq_abs y]
    --> ⊢ (|y| + ε) ^ 2 ≤ (1 + ε) * (|y| ^ 2 + ε)
    linear_combination (|y| - 1) ^ 2 * (norm_nonneg _).trans le
  have weight : 0 ≤ structureFactor k + toll dataMove boson_price 2 k :=
    add_nonneg (structureFactor_mem pos.le).1 (sum_nonneg fun a ha => by
      --> a : ℕ;  ha : a ∈ range shell_count
      --> ⊢ 0 ≤ boson_price a 2 / k ^ 2 * axisMeanSq (exposed 2 (shellCharge dataMove a k))
      have := h.prices a (mem_range.1 ha) 2 (by simp); unfold axisMeanSq; /-> this : 0 < boson_price a 2  ⊢ 0 ≤ boson_price a 2 / k ^ 2 * ∫ (n : Dir), ‖exposed 2 (shellCharge dataMove a k) n‖ ^ 2 ∂𝕊 -/ positivity)
  -- Now we replace each term by its polynomial.
  rw [bandCover, ← free]
  --> ⊢ … ≤ (structureFactor k + tollBound s 2 (k - (1 + 2 * ↑s))) * ((1 + (boson_carried_error s 0 + boson_carried_error s 1)) * ((1 + (carriedWave s 0 (k - (1 + 2 * ↑s)) + carriedWave s 1 (k - (1 + 2 * ↑s)))) ^ 2 + (boson_carried_error s 0 + boson_carried_error s 1))) - structureFactor k - 2 * (carriedWave s 2 (k - (1 + 2 * ↑s)) - boson_carried_error s 2) + tollBound s 3 (k - (1 + 2 * ↑s))
  grw [(re_bounds (waves 2)).1, tolls 3 (by simp),
    ← square (z := 1 + carried dataMove (fun a q => model 0 a q + model 1 a q) k),
    tolls 2 (by simp)]
  --> ⊢ 0 ≤ structureFactor k + tollBound s 2 (k - (1 + 2 * ↑s))
  · linarith [tolls 2 (by simp)]
  --> ⊢ ‖… - ↑…‖ ≤ boson_carried_error s 0 + boson_carried_error s 1
  · convert norm_add_le_of_le (waves 0) (waves 1) using 2
    --> ⊢ … = carried dataMove (model 0) k - ↑(carriedWave s 0 (k - (1 + 2 * ↑s))) + (carried dataMove (model 1) k - ↑(carriedWave s 1 (k - (1 + 2 * ↑s))))
    push_cast [carried, model, mul_add, integral_add (int _ _) (int _ _), sum_add_distrib]
    ring

/-- Beyond the bands the tables carry nothing and the charges are bounded, so a multiple of `1 / k²`
covers those wave numbers. -/
theorem isCovered_far (hk : boson_end < k) :
    IsCovered dataMove (fun a q => model 0 a q + model 1 a q) (model 2) boson_price k
      ((boson_far_toll 2 + boson_far_toll 3) / k ^ 2) := by
  have start : 0 ≤ boson_end := by unfold boson_end; /-> ⊢ 0 ≤ 2 * ↑sea_bands -/ positivity
  have pos := start.trans_lt hk
  --> pos : 0 < k
  have empty (a role) (ha : a < shell_count) (lt : role < 3) (n : Dir) :
      model role a (k • n) = 0 := by
    refine mul_eq_zero_of_right _ (mul_eq_zero_of_right _
      ((overTable_congr (G := 0) fun s l j hj => panelHat_eq_zero ?_).trans (by simp [overTable])))
    --> s l j : ℕ;  hj : j ∈ range (sea_terms (boson_table a role) s l)
    --> ⊢ ‖k • ↑n‖ ∉ panel (sea_panel (boson_table a role) s)
    have : (s + 1 : ℝ) ≤ sea_bands := mod_cast (term_spec hj).2.2.2.trans_le (h.sheets a ha role lt)
    rw [sea_panel, (sea_is_field_iff.1 (sea.is_field ha role)).2, mem_band, n.norm_smul]
    --> ⊢ ¬(2 * ↑s < |k| ∧ |k| < 2 * ↑s + 2)
    grind [boson_end]
  have tolls (kind) (lt : kind < 4) :
      toll dataMove boson_price kind k ≤ boson_far_toll kind / k ^ 2 := by
    refine (sum_le_sum fun a ha => ?_).trans (sum_div ..).ge
    --> a : ℕ;  ha : a ∈ range shell_count
    --> ⊢ boson_price a kind / k ^ 2 * axisMeanSq (exposed kind (shellCharge dataMove a k)) ≤ boson_price a kind * (shell_volume a * move_charge_beyond a boson_end) ^ 2 / k ^ 2
    have := h.prices a (mem_range.1 ha) kind lt
    --> this : 0 < boson_price a kind
    have size : NormLe 𝕊 (shellCharge dataMove a k) _ :=
      .of_bound (by fun_prop) (.of_forall fun n =>
        norm_mul_le_of_le le_rfl
          (charges.norm_charge_le (mem_range.1 ha) n (k := boson_end) (by grind [Dir.norm_smul])))
    --> size : NormLe 𝕊 (shellCharge dataMove a k) (‖↑(shell_volume a)‖ * move_charge_beyond a boson_end)
    grw [axisMeanSq, (normLe_exposed size kind).integral_le]
    --> ⊢ boson_price a kind / k ^ 2 * (‖↑(shell_volume a)‖ * move_charge_beyond a boson_end) ^ 2 ≤ …
    simp [mul_pow, div_mul_eq_mul_div]
  constructor
  --> ⊢ toll dataMove boson_price 0 k + toll dataMove boson_price 1 k ≤ 1
  · grw [tolls 0 (by simp), tolls 1 (by simp), ← add_div, h.far, hk, div_self_le_one]
  --> ⊢ (structureFactor k + toll dataMove boson_price 2 k) * ‖1 + carried dataMove … k‖ ^ 2 - structureFactor k - 2 * (carried dataMove (model 2) k).re + toll dataMove boson_price 3 k ≤ … / k ^ 2
  · rw [carried, carried, sum_eq_zero, sum_eq_zero] <;> simp +contextual [empty]
    --> ⊢ toll dataMove boson_price 2 k + toll dataMove boson_price 3 k ≤ (boson_far_toll 2 + boson_far_toll 3) / k ^ 2
    linear_combination tolls 2 (by simp) + tolls 3 (by simp)

-- Left out here: 74 repetitive declarations (energy_le, component, tesseral, …, gridGlobe).
end BosonChecks
end Jellium.Sharp.Sea
end
end Jellium.Upper.Sharp.Boson.Main
section Jellium.Upper.Sharp.JobSum
open Finset Numerics Jellium.Kick
noncomputable section
namespace Jellium.Sharp

/-- The sum over all the points of one job. -/
def jobSum (W : Move) (Γ : Dipole → Dipole → ℂ) (job : ℕ) : ℝ :=
  let term := if grid_at_ends job = 0 then middleTerm W Γ shell_core else endTerm W Γ
  ∑ block ∈ range (grid_blocks job), grid_weight job block *
    (gridGlobe job block).sum (term (shell_length (grid_shell job 0))
      (shell_length (grid_shell job 1)) (grid_radius (grid_distance job block)))

-- Left out here: 374 repetitive declarations (InShell, kick, IsSolved, …, sum_meanSq_le).
end Jellium.Sharp
end
end Jellium.Upper.Sharp.JobSum
section Jellium.Upper.Sharp.Quadrature.Table
open MeasureTheory Finset Real Numerics Jellium.Math Jellium.Kick Jellium.Growth Jellium.Dipoles
open scoped Shortcuts ComplexConjugate RealInnerProductSpace
noncomputable section
namespace Jellium.Sharp.Grid
variable (Γ : Dipole → Dipole → ℂ) (a b : ℕ) (r : ℝ)

/-- The blurred energy of a dipole of shell `a` and one of shell `b`. -/
def shellTable : WaveTable :=
  ⟨move_step / 2, move_count, fun j l => (-1) ^ l.2 *
    ∑ e ∈ range 2, ∑ f ∈ range 2, grid_link j e f * (grid_wave a j e l.1 * grid_wave b j f l.2)⟩

/-- The pairs of degrees that we keep. -/
def degrees : Finset (ℕ × ℕ) := range (grid_degrees a) ×ˢ range (grid_degrees b)

/-- The soft energy times `Γ`, for two axes and the distance `r` of the middles. -/
def softTerm (n m : Space) : ℂ :=
  dataMove.softEnergy shell_core (shell_length a • n) (shell_length b • m) (r • Dir.up) *
    onShells Γ (shell_length a) (shell_length b) (n, m) (r • Dir.up)

/-- The integrand `softTerm`, with the table and the middle ranges in place of the soft energy. -/
def tableTerm (n m : Dir) : ℂ :=
  ((shellTable a b).field (degrees a b) r n m +
      dataMove.tipEnergy (shell_length a • n) (shell_length b • m) (r • Dir.up) move_middle) *
    onShells Γ (shell_length a) (shell_length b) (n, m) (r • Dir.up)

/-- The tips (0) or the cloud (1) of a shell, as the table has them. -/
def wavePart (j e : ℕ) : ℝ → ℂ := zonalSum (grid_degrees a) (grid_wave a j e ·)

@[simp] theorem two_mul_δ : 2 * (shellTable a b).δ = move_step := mul_div_cancel₀ _ two_ne_zero

@[simp] theorem count_shellTable : (shellTable a b).count = move_count := rfl

theorem amplitude_shellTable (n m : Space) (j : ℕ) (ω : Space) :
    (shellTable a b).amplitude (degrees a b) n m j ω =
      ∑ e ∈ range 2, ∑ f ∈ range 2,
        grid_link j e f * (wavePart a j e ⟪ω, n⟫ * wavePart b j f (-⟪ω, m⟫)) := by
  simp only [wavePart, zonalSum, sum_mul_sum, zonal_neg]
  --> ⊢ … = ∑ x ∈ range 2, ∑ x_1 ∈ range 2, ↑(grid_link j x x_1) * ∑ i ∈ range (grid_degrees a), ∑ j_1 ∈ range (grid_degrees b), ↑(grid_wave a j x i) * ↑(zonal i ⟪ω, n⟫) * (↑(grid_wave b j x_1 j_1) * ↑((-1) ^ j_1 * zonal j_1 ⟪ω, m⟫))
  simp only [WaveTable.amplitude, shellTable, degrees, sum_product, sum_range_succ, sum_range_zero,
    zero_add, mul_sum, ← sum_add_distrib]
  congr! 2; push_cast; /-> a✝¹ : x✝¹ ∈ range (grid_degrees a);  a✝ : x✝ ∈ range (grid_degrees b)  ⊢ (long) -/ ring

/-- The checker's norm of one wave number, with the powers `u` and `v` of the two swells. -/
theorem grid_power_eq (j u v : ℕ) :
    grid_power a b j u v = ∑ l ∈ degrees a b,
      grid_swell a l.1 ^ u * grid_swell b l.2 ^ v * (shellTable a b).power {l} j := by
  simp only [grid_power, grid_gram, sum_mul_sum, WaveTable.power, two_mul_δ, sharp_mid_eq]
  simp only [shellTable, degrees, sum_product, sum_range_succ, sum_range_zero, sum_singleton,
    zero_add, mul_sum, ← sum_add_distrib, mul_pow, pow_right_comm (-1 : ℝ) _ 2, neg_one_sq, one_pow]
  congr! 2; ring

variable {Γ a b r} {X : ℝ}

theorem isBdd_softTerm (h : IsCorrelation Γ) (hσ : 0 < shell_core) :
    IsBdd fun p : ℝ × Dir × Dir => softTerm Γ a b p.1 p.2.1 p.2.2 :=
  ((dataMove.isBdd_softEnergy _ _ hσ).mul (h.shells _ _).isBdd).comp
    fun p : ℝ × Dir × Dir => ((p.2.1, p.2.2), p.1 • Dir.up)

-- Left out here: 8 repetitive declarations (tipEnergy_map, isAxial_tableTerm, tableTerm_neg, …, δ_pos).
namespace HasFans
variable (H : HasFans)
include H

/-- The weights of the four products are positive, so we may bound each by itself. -/
theorem mean_links_le {F : ℕ → ℕ → Dir → ℂ} {B : ℕ → ℕ → ℝ} (j : ℕ)
    (h : ∀ e f, ∫ ω, ‖F e f ω‖ ∂𝕊 ≤ B e f) (hF : ∀ e f, Continuous (F e f)) :
    ∫ ω, ‖∑ e ∈ range 2, ∑ f ∈ range 2, grid_link j e f * F e f ω‖ ∂𝕊 ≤
      ∑ e ∈ range 2, ∑ f ∈ range 2, grid_link j e f * B e f := by
  have pos (e f) : 0 ≤ grid_link j e f := by have := H.blur.step_pos; unfold grid_link; /-> this : 0 < move_step  ⊢ 0 ≤ 2 / π * move_step * if e + f = 0 then rexp (-move_blur_rate * move_number j ^ 2) else 1 -/ positivity
  simp only [← sum_product']
  --> ⊢ ∫ (ω : Dir), ‖∑ x ∈ range 2 ×ˢ range 2, ↑(grid_link j x.1 x.2) * F x.1 x.2 ω‖ ∂𝕊 ≤ ∑ x ∈ range 2 ×ˢ range 2, grid_link j x.1 x.2 * B x.1 x.2
  refine (integral_mono hasMean hasMean fun _ => norm_sum_le _ _).trans ?_
  --> ⊢ ∫ (x : Dir), ∑ i ∈ range 2 ×ˢ range 2, ‖↑(grid_link j i.1 i.2) * F i.1 i.2 x‖ ∂𝕊 ≤ …
  rw [integral_finsetSum _ fun _ _ => hasMean]
  --> ⊢ ∑ i ∈ range 2 ×ˢ range 2, ∫ (a : Dir), ‖↑(grid_link j i.1 i.2) * F i.1 i.2 a‖ ∂𝕊 ≤ …
  simp only [norm_mul, Complex.norm_of_nonneg (pos _ _), integral_const_mul]
  --> ⊢ ∑ x ∈ range 2 ×ˢ range 2, grid_link j x.1 x.2 * ∫ (a : Dir), ‖F x.1 x.2 a‖ ∂𝕊 ≤ …
  exact sum_le_sum fun _ _ => mul_le_mul_of_nonneg_left (h _ _) (pos _ _)

/-- A crude bound on the table, if the imaginary part of the distance is at most `X`. -/
theorem norm_field_le {z : ℂ} (hz : |z.im| ≤ X) (n m : Dir) :
    ‖(shellTable a b).field (degrees a b) z n m‖ ≤ grid_table_size a b X := …  -- left out, as it's much like another proof

variable (ha : a < shell_count) (hb : b < shell_count)
include ha hb

/-- **The error of the table**, as an approximation to the blurred energy up to the distance `X`. -/
theorem norm_sub_field_le (hr : |r| ≤ X) (n m : Dir) :
    ‖dataMove.softEnergy move_blur (shell_length a • n) (shell_length b • m) (r • Dir.up) -
        (shellTable a b).field (degrees a b) r n m‖ ≤
      grid_table_error a b X := by
  -- First we pass to the midpoint rule for the wave number, which still has the exact charges.
  refine (norm_sub_le_norm_sub_add_norm_sub _ _ _).trans
    (add_le_add (H.charges.norm_softEnergy_sub_le H.blur _ _ (by rwa [Dir.norm_smul])) ?_)
  --> ⊢ ‖softSum (shell_length a • ↑n) (shell_length b • ↑m) (r • ↑Dir.up) - …‖ ≤ grid_table_rest a b
  rw [softSum, WaveTable.field, rayField, count_shellTable, two_mul_δ, ← sum_sub_distrib]
  --> ⊢ ‖∑ x ∈ range move_count, (↑(2 / π * move_step) * dataMove.softWave move_blur (shell_length a • ↑n) (shell_length b • ↑m) (r • ↑Dir.up) (midNode move_step x) - ∫ (ω : Dir), (shellTable a b).amplitude (degrees a b) (↑n) (↑m) x ↑ω * Complex.exp (-↑r * Complex.I * ↑⟪midNode move_step x • ↑ω, ↑Dir.up⟫) ∂𝕊)‖ ≤ grid_table_rest a b
  refine norm_sum_le_of_le _ fun j hj => ?_
  --> j : ℕ;  hj : j ∈ range move_count  ⊢ (long)
  have lt : j < move_numbers := Nat.lt_add_right _ (mem_range.1 hj)
  have number : move_number j = midNode move_step j := ite_eq_left (mem_range.1 hj)
  let part (a e : ℕ) :=
    if e = 0 then dataMove.tipsAt (shell_length a) (move_number j)
    else dataMove.cloudAt (shell_length a) (move_number j)
  have cont (a e) : Continuous (part a e) := by unfold part; /-> ⊢ Continuous (if e = 0 then dataMove.tipsAt (shell_length a) (move_number j) else dataMove.cloudAt (shell_length a) (move_number j)) -/ split <;> fun_prop
  have cont' (a e) : Continuous (wavePart a j e) := continuous_zonalSum
  have near {a} (ha : a < shell_count) (e) :
      NormLe heightMeasure (fun c => part a e c - wavePart a j e c) (grid_wave_error a j e) := by
    unfold part grid_wave_error
    --> ⊢ NormLe heightMeasure (fun c => (if e = 0 then dataMove.tipsAt (shell_length a) (move_number j) else dataMove.cloudAt (shell_length a) (move_number j)) c - wavePart a j e c) (if e = 0 then move_tips_error a (move_number j) (grid_degrees a) else move_cloud_rest a j (grid_degrees a))
    split_ifs with h <;> [have := H.charges.tips ha (H.charges.number_pos j lt) (grid_degrees a);
        have := H.charges.cloud_resized ha lt (grid_degrees a)] <;>
      exact this.of_eq (fun _ _ => rfl) (fun l hl => by simp [grid_wave, h, hl.not_ge]) le_rfl
  -- In each product, we replace one factor after the other.
  refine le_trans ?_ (H.mean_links_le j
    (F := fun e f ω => part a e ⟪ω.1, n⟫ * part b f (-⟪ω.1, m⟫) -
      wavePart a j e ⟪ω.1, n⟫ * wavePart b j f (-⟪ω.1, m⟫))
    (fun e f => ?_) (by fun_prop))
  · simp only [Move.softWave, dataMove.softProduct_smul]
    rw [← integral_const_mul, ← integral_sub hasMean hasMean]
    refine norm_integral_le_of_norm_le hasMean (.of_forall fun ω => ?_)
    --> ω : Dir  ⊢ (long)
    rw [show Complex.exp _ = fourierWave (r • Dir.up) (midNode move_step j • ω) from
        congrArg _ (by rw [real_inner_smul_left _ _ r, real_inner_comm]; push_cast; /-> ⊢ -↑r * Complex.I * ↑⟪↑Dir.up, midNode move_step j • ↑ω⟫ = -(↑r * ↑⟪↑Dir.up, midNode move_step j • ↑ω⟫) * Complex.I -/ ring),
      mul_comm (fourierWave _ _), ← mul_assoc, ← sub_mul, norm_mul, norm_fourierWave, mul_one,
      amplitude_shellTable]
    exact (congrArg norm
      (by simp [sum_range_succ, grid_link, part, number, move_blur_rate]; ring)).le
  --> e f : ℕ
  --> ⊢ ∫ (ω : Dir), ‖part a e ⟪↑ω, ↑n⟫ * part b f (-⟪↑ω, ↑m⟫) - wavePart a j e ⟪↑ω, ↑n⟫ * wavePart b j f (-⟪↑ω, ↑m⟫)‖ ∂𝕊 ≤ grid_wave_error a j e * (grid_wave_norm b j f + grid_wave_error b j f) + grid_wave_norm a j e * grid_wave_error b j f
  · grw [← mean_profiles_le (near ha e) ((normLe_wavePart b j f).add (near hb f)) n m,
      ← mean_profiles_le (normLe_wavePart a j e) (near hb f) n m, ← integral_add hasMean hasMean]
    --> ⊢ … ≤ ∫ (a_1 : Dir), ‖(part a e ⟪↑a_1, ↑n⟫ - wavePart a j e ⟪↑a_1, ↑n⟫) * (wavePart b j f (-⟪↑a_1, ↑m⟫) + (part b f (-⟪↑a_1, ↑m⟫) - wavePart b j f (-⟪↑a_1, ↑m⟫)))‖ + ‖wavePart a j e ⟪↑a_1, ↑n⟫ * (part b f (-⟪↑a_1, ↑m⟫) - wavePart b j f (-⟪↑a_1, ↑m⟫))‖ ∂𝕊
    exact integral_mono hasMean hasMean fun ω =>
      (congrArg norm (by ring)).trans_le (norm_add_le _ _)

-- Left out here: 79 repetitive declarations (norm_onShells_le, norm_sub_tableTerm_le, tableTerm_eq, …, slip).
end HasFans
end Jellium.Sharp.Grid
end
end Jellium.Upper.Sharp.Quadrature.Table
section Jellium.Upper.Sharp.Quadrature.Angles
open MeasureTheory Finset Real Numerics Jellium.Math Jellium.Kick Jellium.Growth Jellium.Dipoles
open scoped Shortcuts ComplexConjugate
noncomputable section
namespace Jellium.Sharp.Grid
variable {Γ : Dipole → Dipole → ℂ} {a b f g p i side : ℕ} {r : ℝ}
namespace HasMiddles
variable (H : HasMiddles) (hp : p < grid_pairs)
include H hp
section Block
variable (hi : i < grid_blocks (2 * p))
include hi

/-- The sum of a block, in terms of its whole grid. -/
theorem re_globeSum_softTerm (hs : IsSymmetric Γ) :
    (globeSum (fullGlobe (2 * p) i) (softTerm Γ a b r · ·)).re =
      2 * (gridGlobe (2 * p) i).sum
        (middleTerm dataMove Γ shell_core (shell_length a) (shell_length b) r) := by
  have fan (side h) := (H.fans p hp i hi side h).1
  --> fan : ∀ side < 2, grid_fan (2 * p) i side < grid_fans
  rw [re_globeSum (H.isProper (fan 0 two_pos)) (H.isProper (fan 1 one_lt_two))]
  --> ⊢ ((fullGlobe (2 * p) i).sum fun n m => (softTerm Γ a b r n m).re) = …
  refine sum_fullGlobe_two (fun side h => (H.rule _ (fan side h)).2.1) (fun U up n m => ?_)
    fun n m => ?_
  --> U : Space ≃ₗᵢ[ℝ] Space;  up : U ↑Dir.up = ↑Dir.up;  n m : Space
  --> ⊢ (softTerm Γ a b r (U n) (U m)).re = (softTerm Γ a b r n m).re
  · rw [eq_comm, softTerm, ← dataMove.softEnergy_map _ U, ← hs.isotropic _ _ U]
    --> ⊢ (dataMove.softEnergy shell_core (U (shell_length a • n)) (U (shell_length b • m)) (U (r • ↑Dir.up)) * onShells Γ (shell_length a) (shell_length b) (U n, U m) (U (r • ↑Dir.up))).re = (softTerm Γ a b r (U n) (U m)).re
    simp only [U.map_smul, up, softTerm]
  --> n m : Space  ⊢ (softTerm Γ a b r (-n) (-m)).re = (softTerm Γ a b r n m).re
  · simp only [softTerm, smul_neg, dataMove.softEnergy_neg, hs.onShells_neg, ← map_mul,
      Complex.conj_re]

-- Left out here: 67 repetitive declarations (onSphere_le, sum_load_le, overSpheres_le, …, isSource_shell).
end Block
end HasMiddles
end Jellium.Sharp.Grid
end
end Jellium.Upper.Sharp.Quadrature.Angles
section Jellium.Upper.Sharp.Quadrature.Outside
open MeasureTheory Finset Real Numerics Jellium.Math Jellium.Kick Jellium.Growth Jellium.Dipoles
open scoped Shortcuts ComplexConjugate
namespace Jellium.Sharp.Grid
variable {a b l job zone : ℕ} {r : ℝ}

/-- The table as three products. -/
theorem radial_shellTable (l : ℕ × ℕ) (L : ℕ) :
    (shellTable a b).radial l L r = (-1) ^ l.2 * grid_wave_weight *
      ∑ t ∈ range 3, ∑ j ∈ range move_count, grid_source a (grid_source_kind t 0) l.1 j *
        grid_source b (grid_source_kind t 1) l.2 j * bessel L (midNode (move_step * r) j) := by
  rw [WaveTable.radial, two_mul_δ, sum_comm, mul_sum]
  --> ⊢ ∑ j ∈ range (shellTable a b).count, (shellTable a b).coeff j l * … = ∑ i ∈ range move_count, (-1) ^ l.2 * grid_wave_weight * ∑ x ∈ range 3, grid_source a (grid_source_kind x 0) l.1 i * grid_source b (grid_source_kind x 1) l.2 i * bessel L (midNode (move_step * r) i)
  refine sum_congr rfl fun j _ => ?_
  --> j : ℕ;  x✝ : j ∈ range move_count
  --> ⊢ … = (-1) ^ l.2 * grid_wave_weight * ∑ x ∈ range 3, grid_source a (grid_source_kind x 0) l.1 j * grid_source b (grid_source_kind x 1) l.2 j * bessel L (midNode (move_step * r) j)
  simp [shellTable, sum_range_succ, grid_source, grid_source_kind, grid_link, grid_wave_weight,
    grid_blur]
  ring

namespace HasFans

variable (H : HasFans) (hr : r ∈ Set.Icc (grid_mark job zone) (grid_mark job (zone + 1)))
  (ea : grid_shell job 0 = a) (eb : grid_shell job 1 = b)
include H hr ea eb

/-- The root mean square of the table, on any sphere of a zone. The multipoles are largest where the
zone begins. -/
theorem normLe_field :
    NormLe 𝕊² (fun p => (shellTable a b).field (degrees a b) r p.1 p.2)
      (grid_zone_table job zone) := by
  subst ea eb
  --> ⊢ NormLe (𝕊.prod 𝕊) (fun p => (shellTable (grid_shell job 0) (grid_shell job 1)).field (degrees (grid_shell job 0) (grid_shell job 1)) ↑r ↑p.1 ↑p.2) (grid_zone_table job zone)
  have step := H.blur.step_pos
  --> step : 0 < move_step
  have weight : 0 < grid_wave_weight := by unfold grid_wave_weight; /-> ⊢ 0 < 2 / π * move_step -/ positivity
  dsimp only [grid_zone_table]
  --> ⊢ NormLe (𝕊.prod 𝕊) … (if 0 < min (grid_zone_room job zone 0) (min (grid_zone_room job zone 1) (grid_zone_room job zone 2)) then √(∑ l ∈ range (grid_degrees (grid_shell job 0)), ∑ k ∈ range (grid_degrees (grid_shell job 1)), grid_zone_square job zone l k) else grid_table_size (grid_shell job 0) (grid_shell job 1) 0)
  split_ifs with room
  -- Without room for the spheres, we use the crude bound.
  swap
  --> room : ¬0 < min (grid_zone_room job zone 0) (min (grid_zone_room job zone 1) (grid_zone_room job zone 2))
  --> ⊢ NormLe (𝕊.prod 𝕊) … (grid_table_size (grid_shell job 0) (grid_shell job 1) 0)
  · exact .of_bound (by fun_prop) (.of_forall fun _ => H.norm_field_le (by simp) _ _)
  --> room : 0 < min (grid_zone_room job zone 0) (min (grid_zone_room job zone 1) (grid_zone_room job zone 2))
  --> ⊢ NormLe (𝕊.prod 𝕊) … …
  replace room : ∀ t < 3, 0 < grid_zone_room job zone t := by grind
  simp only [grid_zone_room, lt_min_iff, sub_pos] at room
  have start : 0 < move_step * grid_mark job zone := by linarith [room 0 three_pos]
  obtain ⟨near, far⟩ :=
    hr.imp (mul_le_mul_of_nonneg_left · step.le) (mul_le_mul_of_nonneg_left · step.le)
  --> near : move_step * grid_mark job zone ≤ move_step * r
  --> far : move_step * r ≤ move_step * grid_mark job (zone + 1)
  refine .of_sq_le (by fun_prop) hasMean (.of_forall fun _ => le_rfl) ?_
  --> ⊢ ∫ (x : Dir × Dir), ‖… … ↑r ↑x.1 ↑x.2‖ ^ 2 ∂𝕊.prod 𝕊 ≤ ∑ l ∈ …, …
  simp only [← sum_product', grid_zone_square, grid_pole_energy, grid_top_share_eq]
  refine WaveTable.meanSq_le _ _ fun l hl L z hz => ?_
  --> l : ℕ × ℕ;  hl : l ∈ degrees (grid_shell job 0) (grid_shell job 1);  L z : ℕ
  --> hz : l.1 + l.2 = L + 2 * z  ⊢ (long)
  simp only [degrees, mem_product, mem_range] at hl
  -- The errors of the three products add, and their multipoles may cancel.
  --> hl : l.1 < grid_degrees (grid_shell job 0) ∧ l.2 < grid_degrees (grid_shell job 1)  ⊢ (long)
  have key := norm_sum_le_of_le (E := ℝ) (range 3) fun t ht =>
    have fits := room t (mem_range.1 ht)
    (isSource_shell hl.1 fits.1.1 (by linarith)).abs_sub_le (r := move_step * r)
      (isSource_shell hl.2 fits.1.2 (by linarith)) (by grind [grid_source_kind]) (by linarith)
      (by linarith) hz
  rw [sum_sub_distrib, ← mul_sum] at key
  rw [radial_shellTable, abs_mul, abs_mul, abs_neg_one_pow, one_mul, abs_of_pos weight,
    ← mul_ite_zero, ← mul_add]
  refine mul_le_mul_of_nonneg_left ((norm_le_insert' (E := ℝ) _ _).trans (add_le_add ?_ key))
    weight.le
  split <;> [skip; simp]
  --> h✝ : z = 0  ⊢ (long)
  have := legendreShare_nonneg l.1 l.2 (l.1 + l.2)
  --> this : 0 ≤ legendreShare l.1 l.2 (l.1 + l.2)  ⊢ (long)
  have := start.trans_le near
  --> this : 0 < move_step * r  ⊢ (long)
  rw [norm_mul, poleEnergy, norm_of_nonneg (by positivity), norm_eq_abs]
  gcongr _ / ?_ ^ _ * _

/-- **The root mean square of the soft energy**, on any sphere of a zone. -/
theorem normLe_softEnergy (ha : a < shell_count) (hb : b < shell_count) (pos : 0 ≤ r) :
    NormLe 𝕊² (fun p =>
        dataMove.softEnergy shell_core (shell_length a • p.1) (shell_length b • p.2) (r • Dir.up))
      (grid_zone_energy job zone) := by
  have meas := ((dataMove.isBdd_softEnergy (shell_length a) (shell_length b) H.core_pos).comp
    fun p : Dir × Dir => ((p.1, p.2), r • Dir.up)).measurable
  --> meas : Measurable fun y => dataMove.softEnergy shell_core (shell_length a • ((↑y.1, ↑y.2), r • ↑Dir.up).1.1) (shell_length b • ((↑y.1, ↑y.2), r • ↑Dir.up).1.2) ((↑y.1, ↑y.2), r • ↑Dir.up).2
  have table := H.normLe_field hr ea eb
  --> table : NormLe (𝕊.prod 𝕊) (fun p => (shellTable a b).field (degrees a b) ↑r ↑p.1 ↑p.2) (grid_zone_table job zone)
  refine (table.add (.of_bound (meas.aestronglyMeasurable.sub table.memLp.aestronglyMeasurable)
    (.of_forall fun p => ?_))).congr (by simp)
  --> p : Dir × Dir  ⊢ (long)
  rw [ea, eb, Pi.sub_apply, dataMove.softEnergy_eq_add _ _ _ H.core_pos H.blur.blur_pos,
    add_sub_right_comm]
  refine norm_add_le_of_le (H.norm_sub_field_le ha hb (by grw [abs_of_nonneg pos, hr.2]) _ _) ?_
  --> ⊢ ‖dataMove.tipEnergy (shell_length a • ((↑p.1, ↑p.2), r • ↑Dir.up).1.1) (shell_length b • ((↑p.1, ↑p.2), r • ↑Dir.up).1.2) ((↑p.1, ↑p.2), r • ↑Dir.up).2 fun t => move_blurred shell_core t - move_blurred move_blur t‖ ≤ 4 * grid_tip a * grid_tip b * move_middle (max 0 (grid_mark job zone - (shell_length a + shell_length b) / 2) ^ 2)
  exact (congrArg norm (H.middleRanges_ofDipole p.1 p.2 _)).ge.trans
    (H.norm_middleRanges_real H.charges ha hb
      (apart_middles (H.charges.length a ha).1 (H.charges.length b hb).1 _ _
        (by grw [Dir.norm_smul, ← le_abs_self, sub_add_cancel, hr.1])))

-- Left out here: 67 repetitive declarations (shellCharge, count_pos, sizes, …, overLengths_hard).
end HasFans
end Jellium.Sharp.Grid
end Jellium.Upper.Sharp.Quadrature.Outside
section Jellium.Upper.Sharp.Quadrature.Main
open MeasureTheory Finset Real Numerics Jellium.Math Jellium.Kick Jellium.Growth Jellium.Dipoles
open scoped Shortcuts ComplexConjugate
noncomputable section
namespace Jellium.Sharp.Grid
variable {Γ : Dipole → Dipole → ℂ} {a b p : ℕ} {X : ℝ}

/-- The energy of two shells, in both orders. -/
def bothOrders (a b : ℕ) : ℝ :=
  (if a = b then 1 else 2 : ℕ) * (shell_volume a * shell_volume b) *
    dataMove.pairEnergy (remainder dataPhase) (shell_length a) (shell_length b)

/-- By symmetry, we may take the longer shell first. -/
theorem shellEnergy_eq :
    dataMove.shellEnergy (remainder dataPhase) =
      ∑ a ∈ range shell_count, ∑ b ∈ range (a + 1), bothOrders a b := by
  simp only [Move.shellEnergy, overShells, mul_sum]
  --> ⊢ ∑ a ∈ range shell_count, ∑ i ∈ range shell_count, shell_volume a * (shell_volume i * dataMove.pairEnergy (remainder dataPhase) (shell_length a) (shell_length i)) = …
  induction shell_count with
  --> ⊢ ∑ a ∈ range 0, ∑ i ∈ range 0, … = ∑ a ∈ range 0, ∑ b ∈ range (a + 1), bothOrders a b
  | zero => rfl
  | succ n ih =>
    --> n : ℕ
    --> ih : ∑ a ∈ range n, ∑ i ∈ range n, shell_volume a * (shell_volume i * dataMove.pairEnergy (remainder dataPhase) (shell_length a) (shell_length i)) = ∑ a ∈ range n, ∑ b ∈ range (a + 1), bothOrders a b
    --> ⊢ ∑ a ∈ range (n + 1), ∑ i ∈ range (n + 1), … = ∑ a ∈ range (n + 1), ∑ b ∈ range (a + 1), bothOrders a b
    rw [sum_range_succ, sum_range_succ fun a => ∑ b ∈ _, bothOrders a b, ← ih]
    --> ⊢ ∑ x ∈ range n, ∑ i ∈ range (n + 1), shell_volume x * (shell_volume i * dataMove.pairEnergy (remainder dataPhase) (shell_length x) (shell_length i)) + ∑ i ∈ range (n + 1), shell_volume n * (shell_volume i * dataMove.pairEnergy (remainder dataPhase) (shell_length n) (shell_length i)) = ∑ a ∈ range n, ∑ i ∈ range n, … + ∑ b ∈ range (n + 1), bothOrders n b
    simp only [sum_range_succ, sum_add_distrib, add_assoc, add_right_inj]
    --> ⊢ ∑ x ∈ range n, shell_volume x * (shell_volume n * dataMove.pairEnergy (remainder dataPhase) (shell_length x) (shell_length n)) + (∑ i ∈ range n, … + shell_volume n * (shell_volume n * dataMove.pairEnergy (remainder dataPhase) (shell_length n) (shell_length n))) = ∑ b ∈ range n, bothOrders n b + bothOrders n n
    rw [← add_assoc, ← sum_add_distrib]
    --> ⊢ ∑ x ∈ range n, (… + shell_volume n * (shell_volume x * dataMove.pairEnergy (remainder dataPhase) (shell_length n) (shell_length x))) + … = …
    refine congrArg₂ _ (sum_congr rfl fun b hb => ?_) (by simp [bothOrders, mul_assoc])
    --> b : ℕ;  hb : b ∈ range n
    --> ⊢ shell_volume b * (shell_volume n * dataMove.pairEnergy (remainder dataPhase) (shell_length b) (shell_length n)) + shell_volume n * (shell_volume b * dataMove.pairEnergy (remainder dataPhase) (shell_length n) (shell_length b)) = bothOrders n b
    rw [bothOrders, ite_eq_right (mem_range.1 hb).ne',
      dataMove.pairEnergy_comm
        (isCorrelation_remainder isPhase_dataPhase) (isSymmetric_remainder isPhase_dataPhase)]
    --> ⊢ shell_volume b * (shell_volume n * …) + shell_volume n * (shell_volume b * dataMove.pairEnergy (remainder dataPhase) (shell_length n) (shell_length b)) = ↑2 * (shell_volume n * shell_volume b) * dataMove.pairEnergy (remainder dataPhase) (shell_length n) (shell_length b)
    ring

namespace HasGrid

variable (H : HasGrid)
include H

/-- The cut changes the energy by at most the product of two norms. -/
theorem abs_sub_cut_le (ha : a < shell_count) (le : b ≤ a) (ball : ℕ) (X : ℝ) :
    |dataMove.pairEnergy (remainder dataPhase) (shell_length a) (shell_length b) -
        dataMove.pairEnergy (cut X (remainder dataPhase)) (shell_length a) (shell_length b)| ≤
      grid_cut_error a b ball X := by
  have hΓ := isCorrelation_remainder isPhase_dataPhase
  --> hΓ : IsCorrelation (remainder dataPhase)
  have whole := hΓ.shells (shell_length a) (shell_length b)
  --> whole : IsFamily (onShells (remainder dataPhase) (shell_length a) (shell_length b))
  have near := (isCorrelation_cut hΓ (isSymmetric_remainder isPhase_dataPhase) X).shells
    (shell_length a) (shell_length b)
  --> near : IsFamily (onShells (cut X (remainder dataPhase)) (shell_length a) (shell_length b))
  grw [Move.pairEnergy, Move.pairEnergy, ← Complex.sub_re, Complex.abs_re_le_norm,
    ← coupling_sub (dataMove.bdd_ofLength _) (dataMove.bdd_ofLength _) whole near]
  --> ⊢ ‖coupling (dataMove.ofLength (shell_length a)) (dataMove.ofLength (shell_length b)) fun p r => onShells (remainder dataPhase) (shell_length a) (shell_length b) p r - onShells (cut X (remainder dataPhase)) (shell_length a) (shell_length b) p r‖ ≤ grid_cut_error a b ball X
  refine H.charges.reach H.blur ha (le.trans_lt ha) ball X (whole.sub near) (fun n m => ?_)
    fun _ r hr => by simp [onShells_cut, hr]
  --> n m : Dir
  --> ⊢ NormLe MeasureTheory.volume (fun r => onShells (remainder dataPhase) (shell_length a) (shell_length b) (↑n, ↑m) r - onShells (cut X (remainder dataPhase)) (shell_length a) (shell_length b) (↑n, ↑m) r) √(grid_far_square a b X)
  obtain ⟨G, hG, above, total⟩ := H.farLe ha le X n m
  --> G : Space → ℝ;  hG : Integrable G MeasureTheory.volume
  --> above : ∀ (t : Space), {r | X ≤ ‖r‖}.indicator (fun x => ‖shellRemainder a b (↑n, ↑m) x‖ ^ 2) t ≤ G t
  --> total : ∫ (t : Space), G t ≤ grid_far_square a b X
  refine .of_sq_le ((whole.sub near).integrable _).1 hG
    (.of_forall fun r => le_trans ?_ (above r)) total
  --> r : Space  ⊢ ‖…‖ ^ 2 ≤ {r | X ≤ ‖r‖}.indicator (fun x => ‖shellRemainder a b (↑n, ↑m) x‖ ^ 2) r
  obtain hr | hr := lt_or_ge ‖r‖ X
  --> hr : ‖r‖ < X
  · simp [onShells_cut, hr]
  --> hr : X ≤ ‖r‖
  · simp [onShells_cut, hr, hr.not_gt]

-- Left out here: 128 repetitive declarations (bothOrders_le, shellEnergy_le, HasSolutions, …, taylorWave).
end HasGrid
end Jellium.Sharp.Grid
end
end Jellium.Upper.Sharp.Quadrature.Main
section Jellium.Upper.Sharp.Synthesis.Knot
open MeasureTheory Real Finset Numerics Jellium.Math Jellium.Sharp.Sea
open Complex (I)
open scoped Nat Shortcuts ComplexConjugate
noncomputable section
namespace Jellium.Sharp.Synth

/-- The checker's coefficient for `wave l`. -/
def taylorTerm (l knot n : ℕ) : ℝ := (-1) ^ ((l + 1) / 2) * √(2 * l + 1) * synth_taylor n l knot

variable {n l knot : ℕ} {x t : ℝ}

@[fun_prop] theorem continuous_axialWave : Continuous (axialWave x) := by unfold axialWave; fun_prop

@[simp] theorem norm_axialWave (c : ℝ) : ‖axialWave x c‖ = 1 := by
  simp [axialWave, Complex.norm_exp]

/-- Rayleigh's expansion of a plane wave. -/
theorem integral_axialWave_mul :
    ∫ c, axialWave x c * zonal l c ∂heightMeasure = I ^ (l % 2) * wave l x := …  -- left out, as it's much like another proof

theorem abs_wave_le : |wave l x| ≤ 1 := …  -- left out, as it's much like another proof

/-- Taylor's coefficients obey a recurrence, which comes from Bonnet's for Legendre's
polynomials. -/
theorem taylorWave_succ :
    taylorWave (n + 1) l x = I / ((2 * l + 1) * (n + 1) : ℕ) *
      (l * taylorWave n (l - 1) x + (l + 1 : ℕ) * taylorWave n (l + 1) x) := …  -- left out, as it's much like another proof

/-- The checker's coefficients err only by the Bessel functions that it neglects. -/
theorem norm_taylorWave_sub_le (h : l + n < synth_waves + 11) :
    ‖taylorWave n l (sharp_mid 1 knot) - I ^ l * synth_taylor n l knot‖ ≤ 1e-16 := by
  induction n generalizing l with
  | zero =>
    --> h : l + 0 < synth_waves + 11
    --> ⊢ ‖taylorWave 0 l (sharp_mid 1 knot) - I ^ l * ↑(synth_taylor 0 l knot)‖ ≤ 1e-16
    have root : 1 ≤ √(2 * l + 1) := by simp
    have : taylorWave 0 l (sharp_mid 1 knot) =
        I ^ l * (rayleigh l (sharp_mid 1 knot) / √(2 * l + 1) : ℝ) := by
      rw [Complex.ofReal_div, mul_div, ← integral_exp_mul_zonal, ← integral_div, taylorWave]
      --> ⊢ ∫ (c : ℝ), Complex.exp (↑(sharp_mid 1 knot) * (↑c * I)) * ((↑c * I) ^ 0 / ↑0!) * ↑(legendre l c) ∂heightMeasure = ∫ (a : ℝ), Complex.exp (↑(sharp_mid 1 knot) * (↑a * I)) * ↑(zonal l a) / ↑√(2 * ↑l + 1) ∂heightMeasure
      have := Complex.ofReal_ne_zero.2 (one_pos.trans_le root).ne'
      --> this : ↑√(2 * ↑l + 1) ≠ 0
      congr! 2; simp [zonal]; /-> x✝ : ℝ  ⊢ Complex.exp (↑(sharp_mid 1 knot) * (↑x✝ * I)) * ↑(legendre l x✝) = Complex.exp (↑(sharp_mid 1 knot) * (↑x✝ * I)) * (↑√(2 * ↑l + 1) * ↑(legendre l x✝)) / ↑√(2 * ↑l + 1) -/ field
    grw [this, synth_taylor, ite_eq_left rfl, synth_bessel, ← mul_sub, ← Complex.ofReal_sub,
      ← sub_div, norm_mul, Complex.norm_real, norm_div, norm_eq_abs, abs_sub_comm,
      abs_sharp_wave_sub_le (by unfold sharp_mid; positivity), norm_of_nonneg (by simp), ← root]
    --> ⊢ ‖I ^ l‖ * (1e-16 / 1) ≤ 1e-16
    simp
  | succ n ih =>
    --> ih : ∀ {l : ℕ}, l + n < synth_waves + 11 → ‖taylorWave n l (sharp_mid 1 knot) - I ^ l * ↑(synth_taylor n l knot)‖ ≤ 1e-16
    --> h : l + (n + 1) < synth_waves + 11
    --> ⊢ ‖taylorWave (n + 1) l (sharp_mid 1 knot) - I ^ l * ↑(synth_taylor (n + 1) l knot)‖ ≤ 1e-16
    have step := norm_mul_le_of_le (le_refl ‖I / ((2 * l + 1) * (n + 1) : ℕ)‖) <|
      norm_add_le_of_le (norm_mul_le_of_le (Complex.norm_natCast l).le (@ih (l - 1) (by omega)))
        (norm_mul_le_of_le (Complex.norm_natCast (l + 1)).le (@ih (l + 1) (by omega)))
    --> step : ‖I / ↑((2 * l + 1) * (n + 1)) * (↑l * (taylorWave n (l - 1) (sharp_mid 1 knot) - I ^ (l - 1) * ↑(synth_taylor n (l - 1) knot)) + ↑(l + 1) * (taylorWave n (l + 1) (sharp_mid 1 knot) - I ^ (l + 1) * ↑(synth_taylor n (l + 1) knot)))‖ ≤ ‖I / ↑((2 * l + 1) * (n + 1))‖ * (↑l * 1e-16 + ↑(l + 1) * 1e-16)
    rw [taylorWave_succ, synth_taylor, ite_eq_right n.succ_ne_zero, ite_eq_right h.not_ge]
    --> ⊢ ‖I / ↑((2 * l + 1) * (n + 1)) * (↑l * taylorWave n (l - 1) (sharp_mid 1 knot) + ↑(l + 1) * taylorWave n (l + 1) (sharp_mid 1 knot)) - I ^ l * ↑((↑l * synth_taylor (n + 1 - 1) (l - 1) knot - ↑(l + 1) * synth_taylor (n + 1 - 1) (l + 1) knot) / ↑((2 * l + 1) * (n + 1)))‖ ≤ 1e-16
    refine le_of_eq_of_le (congrArg _ ?_) (step.trans ?_)
    --> ⊢ … = I / ↑((2 * l + 1) * (n + 1)) * (↑l * (taylorWave n (l - 1) (sharp_mid 1 knot) - I ^ (l - 1) * ↑(synth_taylor n (l - 1) knot)) + ↑(l + 1) * (taylorWave n (l + 1) (sharp_mid 1 knot) - I ^ (l + 1) * ↑(synth_taylor n (l + 1) knot)))
    · cases l <;> simp [pow_succ] <;> grind [Complex.I_sq]
    --> ⊢ ‖I / ↑((2 * l + 1) * (n + 1))‖ * (↑l * 1e-16 + ↑(l + 1) * 1e-16) ≤ 1e-16
    · rw [norm_div, Complex.norm_natCast, Complex.norm_I, one_div, inv_mul_le_iff₀ (by positivity)]
      --> ⊢ ↑l * 1e-16 + ↑(l + 1) * 1e-16 ≤ ↑((2 * l + 1) * (n + 1)) * 1e-16
      push_cast
      --> ⊢ ↑l * 1e-16 + (↑l + 1) * 1e-16 ≤ (2 * ↑l + 1) * (↑n + 1) * 1e-16
      nlinarith [l.cast_nonneg (α := ℝ), n.cast_nonneg (α := ℝ)]

/-- Taylor's formula, from that of the exponential function. -/
theorem norm_rayleigh_sub_le (ht : |t| ≤ 0.55) :
    ‖I ^ l * rayleigh l (x + t) - √(2 * l + 1) * ∑ n ∈ range 11, taylorWave n l x * t ^ n‖ ≤
      4e-11 := …  -- left out, as it's much like another proof

variable (h : synth_waves < 256) (hl : l < synth_waves)
include h hl

theorem norm_sqrt_le : ‖(√(2 * l + 1) : ℂ)‖ ≤ 23 := by
  rw [Complex.norm_of_nonneg (by simp), sqrt_le_left (by simp)]; norm_cast; omega

/-- Taylor's formula for a partial wave about a knot, with the checker's coefficients. -/
theorem abs_wave_sub_le (ht : |t| ≤ 0.55) :
    |wave l (sharp_mid 1 knot + t) - ∑ n ∈ range 11, taylorTerm l knot n * t ^ n| ≤ 4.1e-11 := by
  have power (n) : ‖(t ^ n : ℂ)‖ ≤ 1 := by simpa using pow_le_one₀ (abs_nonneg t) (by linarith)
  have all := norm_add_le_of_le (norm_rayleigh_sub_le (l := l) (x := sharp_mid 1 knot) ht) <|
    norm_mul_le_of_le (norm_sqrt_le h hl) <| norm_sum_le_of_le (range 11) fun n _ =>
      norm_mul_le_of_le (@norm_taylorWave_sub_le n l knot (by grind)) (power n)
  --> all : ‖I ^ l * ↑(rayleigh l (sharp_mid 1 knot + t)) - ↑√(2 * ↑l + 1) * ∑ n ∈ range 11, taylorWave n l (sharp_mid 1 knot) * ↑t ^ n + ↑√(2 * ↑l + 1) * ∑ b ∈ range 11, (taylorWave b l (sharp_mid 1 knot) - I ^ l * ↑(synth_taylor b l knot)) * ↑t ^ b‖ ≤ 4e-11 + 23 * ∑ b ∈ range 11, 1e-16 * 1
  simp only [sub_mul, sum_sub_distrib, mul_sub, sub_add_sub_cancel, mul_assoc, ← mul_sum] at all
  --> all : ‖… - ↑√(2 * ↑l + 1) * (I ^ l * ∑ i ∈ range 11, ↑(synth_taylor i l knot) * ↑t ^ i)‖ ≤ 4e-11 + 23 * (1e-16 * ∑ i ∈ range 11, 1)
  rw [mul_left_comm, ← mul_sub, norm_mul, norm_pow, Complex.norm_I, one_pow, one_mul] at all
  --> all : ‖… - ↑√(2 * ↑l + 1) * …‖ ≤ …
  simp only [wave, taylorTerm, mul_assoc, ← mul_sum, ← mul_sub, abs_mul, abs_neg_one_pow, one_mul]
  --> ⊢ |rayleigh l (sharp_mid 1 knot + t) - √(2 * ↑l + 1) * ∑ i ∈ range 11, synth_taylor i l knot * t ^ i| ≤ 41e-12
  rw [← norm_eq_abs, ← Complex.norm_real]
  --> ⊢ ‖↑(rayleigh l (sharp_mid 1 knot + t) - …)‖ ≤ 41e-12
  push_cast; /-> ⊢ ‖↑(rayleigh l (sharp_mid 1 knot + t)) - ↑√(2 * ↑l + 1) * ∑ x ∈ range 11, ↑(synth_taylor x l knot) * ↑t ^ x‖ ≤ 41e-12 -/ exact all.trans (by norm_num)

/-- The checker's coefficients hardly exceed 1, since the true ones are partial waves of functions
that are at most 1. -/
theorem abs_taylorTerm_le (hn : n < 11) : |taylorTerm l knot n| ≤ 1.1 := by
  have exact (x) : ‖√(2 * l + 1) * taylorWave n l x‖ ≤ 1 * 1 := by
    refine le_of_eq_of_le (congrArg _ ?_) <| (normLe_zonal l).norm_mean_le
      (g := fun c : ℝ => .exp (x * (c * I)) * ((c * I) ^ n / n !)) (ae_height.mono fun c hc => ?_)
    --> ⊢ ↑√(2 * ↑l + 1) * taylorWave n l x = ∫ (x_1 : ℝ), ↑(zonal l x_1) * (Complex.exp (↑x * (↑x_1 * I)) * ((↑x_1 * I) ^ n / ↑n !)) ∂heightMeasure
    · push_cast [taylorWave, ← integral_const_mul, zonal]; congr! 2; /-> ⊢ ↑√(2 * ↑l + 1) * (Complex.exp (↑x * (↑x✝ * I)) * ((↑x✝ * I) ^ n / ↑n !) * ↑(legendre l x✝)) = ↑√(2 * ↑l + 1) * ↑(legendre l x✝) * (Complex.exp (↑x * (↑x✝ * I)) * ((↑x✝ * I) ^ n / ↑n !)) -/ ring
    --> c : ℝ;  hc : c ∈ Set.Icc (-1) 1  ⊢ ‖Complex.exp (↑x * (↑c * I)) * ((↑c * I) ^ n / ↑n !)‖ ≤ 1
    · simpa [Complex.norm_exp] using div_le_one_of_le₀
        ((pow_le_one₀ (n := n) (abs_nonneg c) (abs_le.2 hc)).trans
          (Nat.one_le_cast.2 n.factorial_pos)) (by simp)
  refine le_trans ?_ <| (norm_sub_le_of_le (exact (sharp_mid 1 knot))
    (norm_mul_le_of_le (norm_sqrt_le h hl) (@norm_taylorWave_sub_le n l knot (by omega)))).trans
    (by norm_num)
  --> ⊢ |taylorTerm l knot n| ≤ ‖↑√(2 * ↑l + 1) * taylorWave n l (sharp_mid 1 knot) - ↑√(2 * ↑l + 1) * (taylorWave n l (sharp_mid 1 knot) - I ^ l * ↑(synth_taylor n l knot))‖
  simp [mul_sub, taylorTerm]

/-- Horner's rule for a quarter of Taylor's series doesn't overflow. Each step adds at most 516 last
bits to its error, nearly all from that of the argument `t`. -/
theorem isWide_horner {T count : ℕ} (near : IsWide T t 512) (ht : |t| ≤ 0.55)
    (hn : n + count ≤ 11) :
    letI a := (∑ i ∈ range count, taylorTerm l knot (n + i) * t ^ i) / 4
    |a| ≤ 0.7 ∧ IsWide (synth_horner count n l knot T) a (516 * count) := …  -- left out, as it's much like another proof

/-- **The checker's fast partial waves** err by at most one last bit. -/
theorem isWord_wave (pos : 0 ≤ x) (le : x ≤ 64 * 1000) :
    IsWord (synth_wave_word l (synth_argument x)) (2 ^ 31 * wave l x) 1 := by
  have digits := (@sea_digits_spec 0 62 (x * 0x400000000000 + 0.49997) 0 le_rfl
    (by push_cast; linarith) (by push_cast; linarith)).2
  --> digits : ↑(sea_digits 62 (2 ^ 62 / 2) 0 (x * 70368744177664 + 0.49997)) ≤ x * 70368744177664 + 0.49997 ∧ x * 70368744177664 + 0.49997 ≤ ↑(sea_digits 62 (2 ^ 62 / 2) 0 (x * 70368744177664 + 0.49997)) + 1 + 0
  rw [show 2 ^ 62 / 2 = 0x2000000000000000 by norm_num, ← synth_argument,
    ← (synth_argument x).div_add_mod 0x400000000000] at digits
  --> digits : ↑(70368744177664 * (synth_argument x / 70368744177664) + synth_argument x % 70368744177664) ≤ x * 70368744177664 + 0.49997 ∧ x * 70368744177664 + 0.49997 ≤ ↑(70368744177664 * (synth_argument x / 70368744177664) + synth_argument x % 70368744177664) + 1 + 0
  have lt := (synth_argument x).mod_lt (y := 0x400000000000) (by simp)
  --> lt : synth_argument x % 70368744177664 < 70368744177664
  rw [synth_wave_word]
  --> ⊢ IsWord (min (synth_round (synth_horner 11 0 l (synth_argument x / 70368744177664) (18014398509481984 + 512 * (synth_argument x % 70368744177664))) 36028797018963968 4194304) 4294967295) (2 ^ 31 * wave l x) 1
  generalize synth_argument x / _ = knot, synth_argument x % _ = rest at *
  -- The whole part of the argument picks the knot, and its fraction gives the way `t` from there.
  --> knot rest : ℕ
  --> digits : ↑(70368744177664 * knot + rest) ≤ x * 70368744177664 + 0.49997 ∧ x * 70368744177664 + 0.49997 ≤ ↑(70368744177664 * knot + rest) + 1 + 0
  --> lt : rest < 70368744177664
  --> ⊢ IsWord (min (synth_round (synth_horner 11 0 l knot (18014398509481984 + 512 * rest)) 36028797018963968 4194304) 4294967295) (2 ^ 31 * wave l x) 1
  obtain ⟨t, rfl⟩ := add_left_surjective (sharp_mid 1 knot) x
  --> t : ℝ;  pos : 0 ≤ (fun x => sharp_mid 1 knot + x) t
  --> le : (fun x => sharp_mid 1 knot + x) t ≤ 64 * 1000
  --> digits : ↑(70368744177664 * knot + rest) ≤ (fun x => sharp_mid 1 knot + x) t * 70368744177664 + 0.49997 ∧ (fun x => sharp_mid 1 knot + x) t * 70368744177664 + 0.49997 ≤ …
  --> ⊢ IsWord … (2 ^ 31 * wave l ((fun x => sharp_mid 1 knot + x) t)) 1
  obtain ⟨ht, near⟩ : |t| ≤ 0.55 ∧ IsWide (0x40000000000000 + 512 * rest) t 512 := by
    rify [IsWide, abs_le, sharp_mid] at lt digits ⊢
    --> lt : ↑rest < 70368744177664
    --> digits : 70368744177664 * ↑knot + ↑rest ≤ (1 * (1 / 2 + ↑knot) + t) * 70368744177664 + 0.49997 ∧ (1 * (1 / 2 + ↑knot) + t) * 70368744177664 + 0.49997 ≤ 70368744177664 * ↑knot + ↑rest + 1 + 0
    --> ⊢ (-0.55 ≤ t ∧ t ≤ 0.55) ∧ 18014398509481984 + 512 * ↑rest ≤ 2 ^ 56 ∧ (-1 ≤ t ∧ t ≤ 1) ∧ -512 ≤ 18014398509481984 + 512 * ↑rest - 2 ^ 55 * (t + 1) ∧ 18014398509481984 + 512 * ↑rest - 2 ^ 55 * (t + 1) ≤ 512
    and_intros <;> linarith [rest.cast_nonneg (α := ℝ)]
  have both := And.intro (abs_wave_sub_le (knot := knot) h hl ht)
    (isWide_horner (knot := knot) h hl near ht (zero_add 11).le).2.2.2
  --> both : |wave l (sharp_mid 1 knot + t) - ∑ n ∈ range 11, taylorTerm l knot n * t ^ n| ≤ 41e-12 ∧ |↑(synth_horner 11 0 l knot (18014398509481984 + 512 * rest)) - 2 ^ 55 * ((∑ i ∈ range 11, taylorTerm l knot (0 + i) * t ^ i) / 4 + 1)| ≤ 516 * ↑11
  refine isWord_clip (by simp) abs_wave_le ?_
  --> ⊢ |(↑… - ↑36028797018963968) / ↑4194304 - 2 ^ 31 * …| ≤ 1 - 1 / 2
  push_cast [zero_add, abs_le] at both ⊢
  --> both : (-41e-12 ≤ … ∧ wave l (sharp_mid 1 knot + t) - ∑ n ∈ range 11, taylorTerm l knot n * t ^ n ≤ 41e-12) ∧ -(516 * 11) ≤ … - 2 ^ 55 * ((∑ n ∈ range 11, taylorTerm l knot n * t ^ n) / 4 + 1) ∧ ↑(synth_horner 11 0 l knot (18014398509481984 + 512 * rest)) - 2 ^ 55 * ((∑ n ∈ range 11, taylorTerm l knot n * t ^ n) / 4 + 1) ≤ 516 * 11
  --> ⊢ -(1 - 1 / 2) ≤ (… - 36028797018963968) / 4194304 - 2 ^ 31 * wave l (sharp_mid 1 knot + t) ∧ (↑(synth_horner 11 0 l knot (18014398509481984 + 512 * rest)) - 36028797018963968) / 4194304 - 2 ^ 31 * wave l (sharp_mid 1 knot + t) ≤ 1 - 1 / 2
  constructor <;> linarith

-- Left out here: 317 repetitive declarations (cosineSum, overBand, moment, …, norm_overlap_sub_le).
end Jellium.Sharp.Synth
end
end Jellium.Upper.Sharp.Synthesis.Knot
section Jellium.Upper.Sharp.Synthesis.Main
open MeasureTheory Real Finset Numerics Jellium.Math Jellium.Kick Jellium.Dipoles Jellium.Sharp.Sea
open scoped Shortcuts RealInnerProductSpace
noncomputable section
namespace Jellium.Sharp.Synth
variable {job block o i j k s t task f : ℕ} {z : ℂ} {φ : ℝ} {g h : RigidMotion}
namespace SynthChecks
local notation "𝐒" => gridBlock job block
variable (H : SynthChecks) (R : IsRing job block i j)
include H R

/-- The table of the Coulomb energy in `Quadrature/Table.lean` is the sum over the wave numbers for
overlap 0. -/
theorem field_eq (F : Grid.HasFans) (middles : grid_at_ends job = 0) (r : ℝ) (n m : Space) :
    (Grid.shellTable (grid_shell job 0) (grid_shell job 1)).field
        (Grid.degrees (grid_shell job 0) (grid_shell job 1)) r n m =
      taskSum ((𝐒).task 0) 2 sourceSum sourceSum r Dir.up n (-m) := by
  obtain ⟨two, kinds⟩ := (H.charges job R.job_lt).neg_resolve_left middles
  --> two : synth_factors (synth_task job 0) = 2
  --> kinds : ∀ c < 2, ∀ side < 2, synth_source (synth_fit (synth_task job 0) c side) = grid_shell job side ∧ synth_kind (synth_fit (synth_task job 0) c side) = 2 * c + side
  rw [← (H.serves R H.overlaps_pos).factors] at two
  --> two : synth_factors (𝐒.task 0) = 2
  rw [taskSum, two, sum_comm, Grid.WaveTable.field, Grid.rayField]
  refine sum_congr rfl fun j (hn : j ∈ range move_count) => ?_
  --> R : IsRing job block i j✝;  hn : j ∈ range move_count
  --> ⊢ ∫ (ω : Dir), ….amplitude … n m j ↑ω * Complex.exp (-↑r * Complex.I * ↑⟪midNode (2 * (Grid.shellTable (grid_shell job 0) (grid_shell job 1)).δ) j • ↑ω, ↑Dir.up⟫) ∂𝕊 = ∑ x ∈ range 2, triple (axialWave (synth_number 2 j * r)) (sourceSum (synth_fit (𝐒.task 0) x 0) j) (sourceSum (synth_fit (𝐒.task 0) x 1) j) (↑Dir.up) n (-m)
  rw [mem_range] at hn
  --> hn : j < move_count
  have source (c) (hc : c < 2) (side) (hs : side < 2) (x) :
      sourceSum (synth_fit ((𝐒).task 0) c side) j x =
        √(2 / π * move_step) * zonalSum (grid_degrees (grid_shell job side))
          (synth_charge_wave (grid_shell job side) (2 * c + side) j ·) x := by
    simp [sourceSum, sourceWave, kinds c hc side hs, H.family_zero, synth_source_degrees,
      (H.serves R H.overlaps_pos).fits c (two ▸ hc) side hs,
      H.family_eq R H.overlaps_pos (two ▸ hc) side hs, synth_source_wave, synth_root, synth_nodes,
      hn.not_ge, zonalSum, mul_sum, mul_assoc]
  obtain ⟨root, e, square⟩ : ∃ root, √(2 / π * move_step) = root ∧ 2 / π * move_step = root ^ 2 :=
    ⟨_, rfl, (sq_sqrt (by have := F.blur.step_pos; positivity)).symm⟩
  unfold triple
  --> ⊢ … = ∑ x ∈ range 2, ∫ (ω : Dir), axialWave (synth_number 2 j * r) ⟪↑ω, ↑Dir.up⟫ * (sourceSum (synth_fit (𝐒.task 0) x 0) j ⟪↑ω, n⟫ * sourceSum (synth_fit (𝐒.task 0) x 1) j ⟪↑ω, -m⟫) ∂𝕊
  rw [← integral_finsetSum _ fun _ _ => integrable_dir]
  --> ⊢ … = ∫ (a : Dir), ∑ i ∈ range 2, axialWave (synth_number 2 j * r) ⟪↑a, ↑Dir.up⟫ * (sourceSum (synth_fit (𝐒.task 0) i 0) j ⟪↑a, n⟫ * sourceSum (synth_fit (𝐒.task 0) i 1) j ⟪↑a, -m⟫) ∂𝕊
  congr! 2 with ω
  --> ω : Dir
  --> ⊢ … = ∑ i ∈ range 2, axialWave (synth_number 2 j * r) ⟪↑ω, ↑Dir.up⟫ * (sourceSum (synth_fit (𝐒.task 0) i 0) j ⟪↑ω, n⟫ * sourceSum (synth_fit (𝐒.task 0) i 1) j ⟪↑ω, -m⟫)
  simp only [Grid.amplitude_shellTable, sum_range_succ, source, e, Nat.reduceLT]
  simp [grid_link, square, Grid.wavePart, zonalSum, synth_charge_wave, add_mul, sum_add_distrib,
    mul_assoc, ← mul_sum, axialWave, synth_number, synth_nodes, hn.not_ge, move_number, hn,
    sharp_mid_eq, inner_smul_left]
  ring_nf

variable (hk : 2 * k < grid_turns job block i j) (hs : s < 2) (ht : t < 2)
  (hφ : cos φ = (-1) ^ t * cos (midNode (π / grid_turns job block i j) k))
include hk hs ht hφ

local notation "𝐫" => grid_radius (grid_distance job block)
local notation "𝐱" => grid_height (grid_rule job block 0) i
local notation "𝐲" => grid_height (grid_rule job block 1) j

/-- The errors of the three steps add up. The hypothesis `near` is for the sum over the wave
numbers, `hF` and `hG` are for the fits, and `gives` is for their partial waves. -/
theorem delivers (ho : o < synth_overlaps) {F F' G G' : ℕ → ℕ → ℝ → ℂ} {a n m : Dir}
    (hF : AreFitted ((𝐒).task o) (synth_family o) 0 F F')
    (hG : AreFitted ((𝐒).task o) (synth_family o) 1 G G')
    (gives : ((𝐒).blockAt o (𝐒).radius).Gives s 𝐱 𝐲 φ
      (taskSum ((𝐒).task o) (synth_family o) F' G' 𝐫 a n m))
    (near : ‖z - taskSum ((𝐒).task o) (synth_family o) F G 𝐫 a n m‖ ≤
      synth_sum_error job ((𝐒).task o) (synth_family o)) :
    Delivers job block o ((𝐒).twin i j k t o s) z := …  -- left out, as it's much like another proof

/-- **The overlaps at a node of a ball.** The second dipole's axis has the sign `(-1) ^ s`. -/
theorem ball (ends : grid_at_ends job ≠ 0) (ho : o < synth_overlaps) (hf : synth_family o < 2)
    (hg : Places g (𝐫 • direction 𝐲 φ - (shell_length (grid_shell job 0) / 2) • Dir.up +
      (shell_length (grid_shell job 1) / 2) • direction 𝐱 0) Dir.up)
    (hh : Places h 0 ((-1 : ℝ) ^ s • direction 𝐱 0)) :
    Delivers job block o ((𝐒).twin i j k t o s) (taskOverlap (synth_task job o) g h) := …  -- left out, as it's much like another proof

variable (middles : grid_at_ends job = 0)
include middles

/-- The main grid delivers whatever is close to the sum of the sources over the nodes. -/
theorem delivers_middle (ho : o < synth_overlaps)
    (near : ‖z - taskSum ((𝐒).task o) (synth_family o) sourceSum sourceSum 𝐫 Dir.up (direction 𝐱 0)
        (-((-1 : ℝ) ^ s • direction 𝐲 φ))‖ ≤
      synth_sum_error job ((𝐒).task o) (synth_family o)) :
    Delivers job block o ((𝐒).twin i j k t o s) z := …  -- left out, as it's much like another proof

/-- **The overlaps at a node of the main grid.** -/
theorem middle (ho : o < synth_overlaps) (hf : synth_family o < 2)
    (hg : Places g (𝐫 • Dir.up) (direction 𝐱 0)) (hh : Places h 0 ((-1 : ℝ) ^ s • direction 𝐲 φ)) :
    Delivers job block o ((𝐒).twin i j k t o s) (taskOverlap (synth_task job o) g h) := …  -- left out, as it's much like another proof

/-- **The energy of the blurred charges** at the same nodes. -/
theorem energy (F : Grid.HasFans) :
    Delivers job block 0 ((𝐒).twin i j k t 0 s) <|
      dataMove.softEnergy move_blur (shell_length (grid_shell job 0) • direction 𝐱 0)
        (shell_length (grid_shell job 1) • (-1 : ℝ) ^ s • direction 𝐲 φ) (𝐫 • Dir.up) := by
  refine H.delivers_middle R hk hs ht hφ middles H.overlaps_pos ?_
  --> ⊢ ‖dataMove.softEnergy move_blur … … (𝐫 • ↑Dir.up) - taskSum (𝐒.task 0) (synth_family 0) sourceSum sourceSum 𝐫 (↑Dir.up) (direction 𝐱 0) (-((-1) ^ s • direction 𝐲 φ))‖ ≤ synth_sum_error job (𝐒.task 0) (synth_family 0)
  rw [synth_sum_error, ite_eq_right H.family_zero.not_lt, H.family_zero, ← H.field_eq R F middles]
  --> ⊢ ‖… - (Grid.shellTable (grid_shell job 0) (grid_shell job 1)).field (Grid.degrees (grid_shell job 0) (grid_shell job 1)) (↑𝐫) (direction 𝐱 0) ((-1) ^ s • direction 𝐲 φ)‖ ≤ grid_table_error (grid_shell job 0) (grid_shell job 1) synth_reach
  exact F.norm_sub_field_le (H.shells _ R.job_lt 0 two_pos) (H.shells _ R.job_lt 1 one_lt_two)
    (H.radius_le R middles) (toDir (H.outer_mem R) 0) (signedDir s (toDir (H.inner_mem R) φ))

-- Left out here: 242 repetitive declarations (centre, Disc, Raw, …, Reads).
end SynthChecks
end Jellium.Sharp.Synth
end
end Jellium.Upper.Sharp.Synthesis.Main
section Jellium.Upper.Sharp.LeadingOrder.Scene
open Finset Numerics Real Jellium.Math Jellium.Kick Jellium.Dipoles
open Jellium.Sharp.Sea Jellium.Sharp.Synth
open Complex (I)
open scoped ComplexConjugate
noncomputable section
namespace Jellium.Sharp.LeadingOrder
namespace Scene
variable (S : Scene)

/-- The energy of the two charges, blurred to the width `σ`. -/
abbrev energy (σ : ℝ) (sign : ℕ) : ℂ :=
  dataMove.softEnergy σ (shell_length (grid_shell S.job 0) • direction S.c 0)
    (shell_length (grid_shell S.job 1) • S.axis sign) S.r

-- Left out here: 48 repetitive declarations (Holds, raw, dipoleAt_other, …, exists_swap_meridians).
end Scene
end Jellium.Sharp.LeadingOrder
end
end Jellium.Upper.Sharp.LeadingOrder.Scene
section Jellium.Upper.Sharp.LeadingOrder.Triangle
open Finset Real Jellium.Math Jellium.Kick Jellium.Dipoles
namespace Jellium.Sharp
variable (W : Move) {Γ : Dipole → Dipole → ℂ} (h : IsSymmetric Γ) (σ d r : ℝ)
include h

/-- Equal dipoles may trade their axes. -/
theorem middleTerm_comm (n m : Space) :
    middleTerm W Γ σ d d r n m = middleTerm W Γ σ d d r m n := by
  have energy (x y z) : W.softEnergy σ x y z = W.softEnergy σ (-y) (-x) z := by
    simp only [Move.softEnergy, Move.softProduct]
    --> ⊢ kernelOf (fun q => ↑(coulombHat q) * (W.charge x q * W.charge y (-q) - (1 - ↑(gaussian (σ ^ 2 / 4) q)) * (W.tips x q * W.tips y (-q)))) z = kernelOf (fun q => ↑(coulombHat q) * (W.charge (-y) q * W.charge (-x) (-q) - (1 - ↑(gaussian (σ ^ 2 / 4) q)) * (W.tips (-y) q * W.tips (-x) (-q)))) z
    congr 2 with q
    --> q : Space
    --> ⊢ ↑(coulombHat q) * (W.charge x q * W.charge y (-q) - (1 - ↑(gaussian (σ ^ 2 / 4) q)) * (W.tips x q * W.tips y (-q))) = ↑(coulombHat q) * (W.charge (-y) q * W.charge (-x) (-q) - (1 - ↑(gaussian (σ ^ 2 / 4) q)) * (W.tips (-y) q * W.tips (-x) (-q)))
    have charge := W.charge_map (.neg ℝ)
    --> charge : ∀ (x q : Space), W.charge ((LinearIsometryEquiv.neg ℝ) x) ((LinearIsometryEquiv.neg ℝ) q) = W.charge x q
    have tips := W.tips_map (.neg ℝ)
    --> tips : ∀ (x q : Space), W.tips ((LinearIsometryEquiv.neg ℝ) x) ((LinearIsometryEquiv.neg ℝ) q) = W.tips x q
    rw [← charge x, ← charge y, ← tips x, ← tips y]
    --> ⊢ ↑(coulombHat q) * (W.charge ((LinearIsometryEquiv.neg ℝ) x) ((LinearIsometryEquiv.neg ℝ) q) * W.charge ((LinearIsometryEquiv.neg ℝ) y) ((LinearIsometryEquiv.neg ℝ) (-q)) - (1 - ↑(gaussian (σ ^ 2 / 4) q)) * (W.tips ((LinearIsometryEquiv.neg ℝ) x) ((LinearIsometryEquiv.neg ℝ) q) * W.tips ((LinearIsometryEquiv.neg ℝ) y) ((LinearIsometryEquiv.neg ℝ) (-q)))) = …
    simp [mul_comm]
  -- Inversion in the point halfway between the middles exchanges them.
  have pair (n m z) : onShells Γ d d (n, m) z = onShells Γ d d (-m, -n) z := by
    rw [onShells, h.comm, ← h.motion (.constVSub ℝ z)]
    --> ⊢ Γ ((AffineIsometryEquiv.constVSub ℝ z) (centred (d • (n, m).2)).1, (AffineIsometryEquiv.constVSub ℝ z) (centred (d • (n, m).2)).2) ((AffineIsometryEquiv.constVSub ℝ z) ((z, z) + centred (d • (n, m).1)).1, (AffineIsometryEquiv.constVSub ℝ z) ((z, z) + centred (d • (n, m).1)).2) = onShells Γ d d (-m, -n) z
    simp [onShells, centred, sub_eq_add_neg]
  simp only [middleTerm, energy (d • n), pair n, smul_neg, neg_neg, Complex.add_re,
    W.softEnergy_neg, h.onShells_neg, ← map_mul, Complex.conj_re]

/-- **Equal dipoles may trade their tilts.** -/
theorem middleTerm_swap_tilts (s t φ : ℝ) :
    middleTerm W Γ σ d d r (direction s 0) (direction t φ) =
      middleTerm W Γ σ d d r (direction t 0) (direction s φ) := by
  obtain ⟨U, up, swap⟩ := exists_swap_meridians φ
  --> U : Space ≃ₗᵢ[ℝ] Space;  up : U ↑Dir.up = ↑Dir.up
  --> swap : ∀ (t : ℝ), U (direction t 0) = direction t φ ∧ U (direction t φ) = direction t 0
  rw [middleTerm_comm W h]
  --> ⊢ middleTerm W Γ σ d d r (direction t φ) (direction s 0) = …
  simp only [middleTerm, ← W.softEnergy_map σ U (d • direction t φ),
    ← h.isotropic d d U (direction t φ), map_smul, map_neg, up, swap]

-- Left out here: 8 repetitive declarations (LightChecks, blockSlip, gridNode, …, jobValue).
end Jellium.Sharp
end Jellium.Upper.Sharp.LeadingOrder.Triangle
section Jellium.Upper.Sharp.LeadingOrder.Ring
open Finset Numerics Real Jellium.Math Jellium.Sharp.Sea Jellium.Sharp.Synth
noncomputable section
namespace Jellium.Sharp.LeadingOrder
variable (F : Refiner) (job block i j k : ℕ)

/-- The exact term at azimuth `k` of a ring. -/
def gridTerm : ℝ :=
  (if grid_at_ends job = 0 then middleTerm dataMove (remainder dataPhase) shell_core
      else endTerm dataMove (remainder dataPhase))
    (shell_length (grid_shell job 0)) (shell_length (grid_shell job 1))
    (grid_radius (grid_distance job block)) (direction (grid_height (grid_rule job block 0) i) 0)
    (direction (grid_height (grid_rule job block 1) j) (midNode (π / grid_turns job block i j) k))

-- Left out here: 526 repetitive declarations (sum_mirrored, cos_mirrored, pair, …, IsMesh).
end Jellium.Sharp.LeadingOrder
end
end Jellium.Upper.Sharp.LeadingOrder.Ring
section Jellium.Upper.Sharp.HigherOrder.Mesh
open MeasureTheory Real Finset Numerics Jellium.Math Jellium.Kick Jellium.Dipoles
open Jellium.Sharp.LeadingOrder Jellium.Sharp.Synth
open Finsupp (linearCombination linearCombination_apply)
open scoped Shortcuts InnerProductSpace
noncomputable section
namespace Jellium.Sharp.HigherOrder
variable {mesh point a b n : ℕ} {t : ℝ}
namespace MeshChecks
variable (H : MeshChecks) (hm : mesh < node_meshes) (hb : b < 2 * node_mesh_twins mesh)
include H hm

theorem isMesh : IsMesh mesh :=
  have ⟨stencil, scale, lines, twins, each⟩ := of_holds (H.meshes.1 _ hm)
  ⟨stencil, scale, lines, (twins.resolve_left ·.not_ge), (each · · |>.1), (each · · |>.2)⟩

theorem stencil_holds : node_stencil_holds (node_mesh_stencil mesh) = 1 :=
  H.stencils.2 _ (H.isMesh hm).stencil_lt

theorem kernelAt_lt (n : ℕ) : kernelAt mesh n < 8 * 0x20000 := …  -- left out, as it's much like another proof

theorem sum_weight (n : ℕ) :
    ∑ u ∈ range 4, stencilWeight mesh n u = node_whole (node_mesh_stencil mesh) :=
  (weights_eq (H.stencil_holds hm) n).2

theorem mean_one (n : ℕ) : stencilMean mesh n 1 = 1 := …  -- left out, as it's much like another proof

theorem mean_affine (c t : ℝ) (x : ℕ → ℝ) :
    stencilMean mesh n (fun p => c * (x p - t)) = c * (stencilMean mesh n x - t) := …  -- left out, as it's much like another proof

/-- The weights are positive, so they don't amplify the error of a linear relation. -/
theorem near_mean {x y : ℕ → ℝ} {A : ℕ → ℕ → ℝ} {s : Finset ℕ}
    (h : ∀ p < n / 0x20000 + 4, |x p - ∑ j ∈ s, A j p * y j| ≤ t) :
    |stencilMean mesh n x - ∑ j ∈ s, stencilMean mesh n (A j) * y j| ≤ t := …  -- left out, as it's much like another proof

theorem step_pos : 0 < node_step mesh := by
  have := (H.isMesh hm).scale_pos
  unfold node_step; split <;> positivity

include hb

theorem mesh_number_pos (h : node_mesh_rule mesh < node_rules) : 0 < node_mesh_number mesh b := …  -- left out, as it's much like another proof

/-- A sample is rounded once. -/
theorem isWord_sample (hp : point < node_mesh_points mesh + 12) (ha : a < node_mesh_lines mesh) :
    IsWord (sea_half (node_samples (node_line mesh point a + b / 2)) b)
      (2 ^ 31 * meshFun mesh b ((point - 7.5) * node_step mesh) a) 1.001 := by
  unfold node_samples
  extract_lets _ _ _ sample
  --> place✝ : ℝ;  sample : ℕ → ℕ  ⊢ IsWord (sea_half (synth_twin (sample 0) (sample 1)) b) … 1.001
  rw [half_twin (A := sample) (synth_word_spec _).1]
  --> ⊢ IsWord (sample (b % 2)) (2 ^ 31 * meshFun mesh b ((↑point - 7.5) * node_step mesh) a) 1.001
  simp +zetaDelta only [mesh_index hm hp ha (Nat.div_lt_of_lt_mul hb), Nat.div_add_mod]
  --> ⊢ IsWord (synth_word (if node_mesh_rule mesh < node_rules then (if 0 < (↑point - 7.5) * node_step mesh then 1 else -1) ^ a * sharp_wave a (node_mesh_number mesh b * |(↑point - 7.5) * node_step mesh|) else node_harmonic a b ((↑point - 7.5) * node_step mesh))) … 1.001
  have ne : (point - 7.5) * node_step mesh ≠ 0 :=
    mul_ne_zero (fun h => by
      --> h : ↑point - 7.5 = 0  ⊢ False
      have : (2 * point : ℝ) = 15 := by linarith
      norm_cast at this; omega) (H.step_pos hm).ne'
  generalize (point - 7.5) * node_step mesh = t at *
  --> t : ℝ;  ne : t ≠ 0
  --> ⊢ IsWord (synth_word (if node_mesh_rule mesh < node_rules then (if 0 < t then 1 else -1) ^ a * sharp_wave a (node_mesh_number mesh b * |t|) else node_harmonic a b t)) (2 ^ 31 * meshFun mesh b t a) 1.001
  refine (isWord_near _ (b := meshFun mesh b t a)
    ((norm_le_rss (mem_singleton_self a)).trans (rss_meshFun_le _))).mono ?_
  --> ⊢ |2 ^ 31 * meshFun mesh b t a - 2 ^ 31 * meshFun mesh b t a| + (2 ^ 31 * |… - meshFun mesh b t a| + 1) ≤ 1.001
  rw [sub_self, abs_zero, meshFun]
  --> ⊢ 0 + (2 ^ 31 * |… - if node_mesh_rule mesh < node_rules then rayleigh a (node_mesh_number mesh b * t) else node_harmonic a b t| + 1) ≤ 1.001
  split; swap; /-> h✝ : ¬node_mesh_rule mesh < node_rules  ⊢ 0 + (2 ^ 31 * |node_harmonic a b t - node_harmonic a b t| + 1) ≤ 1.001 -/ norm_num
  --> h✝ : node_mesh_rule mesh < node_rules  ⊢ 0 + (2 ^ 31 * |… - …| + 1) ≤ 1.001
  have near := abs_sharp_wave_sub_le (mul_pos (H.mesh_number_pos hm hb ‹_›) (abs_pos.2 ne)) a
  --> near : |sharp_wave a (node_mesh_number mesh b * |t|) - rayleigh a (node_mesh_number mesh b * |t|)| ≤ 1e-16
  have odd (q) : rayleigh a (q * t) = (if 0 < t then 1 else -1) ^ a * rayleigh a (q * |t|) := by
    split_ifs with h
    --> h : 0 < t  ⊢ rayleigh a (q * t) = 1 ^ a * rayleigh a (q * |t|)
    · simp [abs_of_pos h]
    --> h : ¬0 < t  ⊢ rayleigh a (q * t) = (-1) ^ a * rayleigh a (q * |t|)
    · rw [rayleigh, rayleigh, mul_left_comm, ← bessel_neg, abs_of_nonpos (not_lt.1 h)]; /-> ⊢ √(2 * ↑a + 1) * bessel a (q * t) = √(2 * ↑a + 1) * bessel a (-(q * -t)) -/ simp
  grw [odd, ← mul_sub, abs_mul, near]
  --> ⊢ 0 + (2 ^ 31 * (|(if 0 < t then 1 else -1) ^ a| * 1e-16) + 1) ≤ 1.001
  split <;> norm_num

/-- The rounding error of a filtered sample, which the checker has found to be in range. -/
theorem abs_sharpened_sub_le (hp : point < node_mesh_points mesh) (ha : a < node_mesh_lines mesh) :
    |sharpened mesh b point a -
      ∑ n ∈ range 13, meshFun mesh b (((point + n : ℕ) - 7.5) * node_step mesh) a *
        node_tap (node_mesh_stencil mesh) n| ≤ 1.1e-8 := by
  have index := mesh_index hm (hp.trans_le le_self_add) ha (Nat.div_lt_of_lt_mul hb)
  --> index : node_line mesh point a + b / 2 < node_end 3 ∧ node_owner 3 (node_line mesh point a + b / 2) = mesh ∧ node_mesh_index mesh (node_line mesh point a + b / 2) 0 = point ∧ node_mesh_index mesh (node_line mesh point a + b / 2) 1 = a ∧ node_mesh_index mesh (node_line mesh point a + b / 2) 2 = b / 2
  have near := norm_sum_le_of_le (range 13) fun n hn =>
    norm_mul_le_of_le (le_refl ‖node_tap (node_mesh_stencil mesh) n‖)
      (H.isWord_sample hm hb (point := point + n) (by grind) ha).near
  --> near : ‖∑ b_1 ∈ range 13, node_tap (node_mesh_stencil mesh) b_1 * (bits (sea_half (node_samples (node_line mesh (point + b_1) a + b / 2)) b) - 2 ^ 31 * meshFun mesh b ((↑(point + b_1) - 7.5) * node_step mesh) a)‖ ≤ ∑ b ∈ range 13, ‖node_tap (node_mesh_stencil mesh) b‖ * 1.001
  simp only [mul_sub _ (bits _), sum_sub_distrib, mul_rotate' _ (2 ^ 31 : ℝ), ← mul_sum, ← sum_mul,
    norm_eq_abs] at near
  --> near : |∑ x ∈ range 13, node_tap (node_mesh_stencil mesh) x * bits (sea_half (node_samples (node_line mesh (point + x) a + b / 2)) b) - 2 ^ 31 * ∑ i ∈ range 13, meshFun mesh b ((↑(point + i) - 7.5) * node_step mesh) a * node_tap (node_mesh_stencil mesh) i| ≤ (∑ i ∈ range 13, |node_tap (node_mesh_stencil mesh) i|) * 1.001
  obtain ⟨-, -, taps, -⟩ := of_holds (H.stencil_holds hm)
  --> taps : ∑ n ∈ range 13, |node_tap (node_mesh_stencil mesh) n| ≤ 6
  grw [taps] at near
  -- The filter amplifies the errors of the samples at most sixfold. Then we round its result `y`.
  --> near : … ≤ 6 * 1.001
  let y e := (∑ n ∈ range 13, node_tap (node_mesh_stencil mesh) n *
    bits (sea_half (node_samples (node_line mesh (point + n) a + b / 2)) e)) / 0x1000000000
  let lane e := synth_word (y (1 - e)) - 0x78000000
  have twin : node_twin (node_line mesh point a + b / 2) =
      node_inside 0x8000000 (lane 0) (lane 1) := by
    simp only [node_twin, index, hp, ite_true, lane, y, bits]
    simp only [node_line]
    ring_nf
  obtain ⟨eq, pos⟩ := twin ▸ half_inside (twin ▸ H.meshes.2 _ index.1) (b + 1)
  --> eq : sea_half (node_twin (node_line mesh point a + b / 2)) (b + 1) = lane ((b + 1) % 2)
  --> pos : 0 < lane ((b + 1) % 2)
  have lt := eq ▸ inside_twin (node_line mesh point a + b / 2) (b + 1)
  --> lt : lane ((b + 1) % 2) < 2 * 134217728
  have same : y (1 - (b + 1) % 2) = y b := by
    simp only [show 1 - (b + 1) % 2 = b % 2 by omega, y, half_mod]
  simp only [lane, same] at eq pos lt
  --> eq : sea_half (node_twin (node_line mesh point a + b / 2)) (b + 1) = synth_word (y b) - 2013265920
  --> pos : 0 < synth_word (y b) - 2013265920;  lt : synth_word (y b) - 2013265920 < 2 * 134217728
  have round := (isWord_of_inside (a := y b) (by omega)).2.near
  --> round : |bits (synth_word (y b)) - 2 ^ 31 * y b| ≤ 0.51
  rw [sharpened, twinAt, eq, Nat.cast_sub (by omega), Nat.cast_ofNat]
  --> ⊢ |(↑(synth_word (y b)) - 2013265920 - 2 ^ 27) / 2 ^ 26 - …| ≤ 11e-9
  rw [bits] at round
  --> round : |↑(synth_word (y b)) - 2 ^ 31 - 2 ^ 31 * y b| ≤ 0.51
  rw [abs_le] at near round ⊢
  --> near : -(6 * 1.001) ≤ … ∧ ∑ x ∈ range 13, node_tap (node_mesh_stencil mesh) x * bits (sea_half (node_samples (node_line mesh (point + x) a + b / 2)) b) - 2 ^ 31 * ∑ i ∈ range 13, meshFun mesh b ((↑(point + i) - 7.5) * node_step mesh) a * node_tap (node_mesh_stencil mesh) i ≤ 6 * 1.001
  --> round : -0.51 ≤ ↑(synth_word (y b)) - 2 ^ 31 - 2 ^ 31 * y b ∧ ↑(synth_word (y b)) - 2 ^ 31 - 2 ^ 31 * y b ≤ 0.51
  --> ⊢ -11e-9 ≤ … ∧ (↑(synth_word (y b)) - 2013265920 - 2 ^ 27) / 2 ^ 26 - ∑ n ∈ range 13, meshFun mesh b ((↑(point + n) - 7.5) * node_step mesh) a * node_tap (node_mesh_stencil mesh) n ≤ 11e-9
  unfold y at round ⊢
  --> ⊢ -11e-9 ≤ (↑(synth_word ((∑ n ∈ range 13, node_tap (node_mesh_stencil mesh) n * bits (sea_half (node_samples (node_line mesh (point + n) a + b / 2)) b)) / 68719476736)) - 2013265920 - 2 ^ 27) / 2 ^ 26 - … ∧ (↑(synth_word ((∑ n ∈ range 13, node_tap (node_mesh_stencil mesh) n * bits (sea_half (node_samples (node_line mesh (point + n) a + b / 2)) b)) / 68719476736)) - 2013265920 - 2 ^ 27) / 2 ^ 26 - … ≤ 11e-9
  constructor <;> linarith [near.1, near.2, round.1, round.2]

-- Left out here: 587 repetitive declarations (rss_stencil_le, le_haze, interpolate, …, jobSum_le).
end MeshChecks
end Jellium.Sharp.HigherOrder
end
end Jellium.Upper.Sharp.HigherOrder.Mesh
section Jellium.Upper.Sharp.Main
open Real Finset Numerics
namespace Jellium.Sharp

/-- All that the checker verifies about the state, whatever the density. -/
structure SharpChecks : Prop where
  /-- The tables of the charges that the move gives to the dipoles. -/
  charges : HasCharges
  /-- The error of replacing the lengths by shells. -/
  lengths : Thin.ThinChecks
  /-- The terms that need no grid. -/
  boson : Sea.BosonChecks
  /-- The error of replacing the distance and the angles by a grid. -/
  grid : Grid.HasGrid
  /-- The bound at each node of that grid. -/
  nodes : JobChecks

theorem dataPhase_eq_zero {e : ℕ} (h : ∀ k < phase_size e, series_size (phase_first e + k) = 0) :
    dataPhase e = 0 := …  -- left out, as it's much like another proof

theorem sharp_momentum_cube (hv : 0 < cell_volume) (x : ℝ) (hx : 0 ≤ x) :
    sharp_momentum x ^ 3 = 6 * π ^ 2 * x / cell_volume := …  -- left out, as it's much like another proof

namespace SharpChecks

variable (H : SharpChecks)
include H

/-- The remainder, summed over the whole grid, is at most the checker's number. -/
theorem sum_jobSum_le :
    ∑ job ∈ range grid_jobs, jobSum dataMove (remainder dataPhase) job ≤ sharp_nodes := …  -- left out, as it's much like another proof

/-- **What the move adds to the Coulomb energy.** -/
theorem movedEnergy_le :
    dataMove.movedEnergy (correlation dataPhase) ≤
      boson_energy + sharp_nodes + grid_error + (length_error + thin_error) := by
  let points := 2 * overShells (dataMove.pointEnergy (correlation dataPhase))
  let pairs := dataMove.shellEnergy
  -- Finitely many lengths suffice.
  have shells : dataMove.movedEnergy (correlation dataPhase) ≤
      points + pairs (correlation dataPhase) + (length_error + thin_error) :=
    H.lengths.movedEnergy_le
  -- One boson bounds the long range, and needs no grid.
  have split : pairs (correlation dataPhase) ≤
      pairs (oneBoson dataPhase) + pairs (remainder dataPhase) :=
    dataMove.shellEnergy_correlation_le isPhase_dataPhase
  have boson : points + pairs (oneBoson dataPhase) ≤ boson_energy :=
    H.boson.energy_le H.nodes.sea H.charges
  -- We sum the remainder on the grid.
  have grid : pairs (remainder dataPhase) ≤ sharp_nodes + grid_error := by
    grw [← H.sum_jobSum_le]; /-> ⊢ pairs (remainder dataPhase) ≤ ∑ job ∈ range grid_jobs, jobSum dataMove (remainder dataPhase) job + grid_error -/ exact H.grid.shellEnergy_le
  linarith

/-- **The upper bound**, for any density, any shape of the cell and any polarisation. -/
theorem not_isLowerBound {e : Fin 3 → Space} {up : ℕ → ℕ} (he : 0 < cellVolume e)
    (hv : cellVolume e = cell_volume) (hup : HasFraction up spin_fraction)
    (spins : sharp_fraction = 1 / 2 ∨ ∀ k < phase_size 1, series_size (phase_first 1 + k) = 0)
    (hb : sharp_energy < upper_bound) : ¬IsLowerBound e up upper_bound := by
  -- A state with all spins aligned is allowed at any polarisation.
  suffices key : ∀ {up}, HasFraction up sharp_fraction → ¬IsLowerBound e up upper_bound by
    --> key : ∀ {up : ℕ → ℕ}, HasFraction up sharp_fraction → ¬IsLowerBound e up upper_bound
    rw [sharp_fraction] at key
    --> key : ∀ {up : ℕ → ℕ}, HasFraction up (if sharp_aligned = 0 then spin_fraction else 1) → ¬IsLowerBound e up upper_bound
    split_ifs at key
    --> h✝ : sharp_aligned = 0
    --> key : ∀ {up : ℕ → ℕ}, HasFraction up spin_fraction → ¬IsLowerBound e up upper_bound
    exacts [key hup, mt Kick.isLowerBound_ferromagnet (key hasFraction_one)]
  refine fun hup => not_isLowerBound_moved isPhase_dataPhase dataMove he hup
    (spins.imp_right dataPhase_eq_zero) (hv ▸ sharp_momentum_cube (hv ▸ he))
    (H.nodes.sea.forces.kickedKinetic_le H.nodes.sea.toProductChecks) H.movedEnergy_le
    (hb.trans_eq' ?_)
  --> hup : HasFraction up✝ sharp_fraction  ⊢ (long)
  simp only [sharp_energy, sharp_free, sharp_kick, sharp_boson, sharp_remainder, sharp_grid,
    sharp_lengths, sharp_coulomb, sharp_mean]
  ring

-- Left out here: 2062 repetitive declarations (HasIntegral, of_integrable, congr, …, upperBound_of_facts).
end SharpChecks
end Jellium.Sharp
end Jellium.Upper.Sharp.Main
open Jellium

theorem main : Facts → Claim (-0.0795059) ∧ ¬Claim (-0.0723871) :=
  fun facts => ⟨lowerBound_of_facts facts, upperBound_of_facts facts⟩
```
